# LiHe₃²⁺: spin gap: bounds proved in Lean

## Problem

I want rigorous lower and upper bounds on a spin gap, in hartree, of LiHe₃²⁺ in a three-dimensional arrangement. It is the lowest energy among states with total spin 3/2, minus the lowest among states with total spin 1/2. The Hamiltonian is the nonrelativistic Coulomb one, with fixed point nuclei, and the energy includes their repulsion. The Lean file below gives their positions in bohr.

## Result

The exact value is between 0.43903291 and 0.84830543. The bounds differ by 48% of the upper one.

## The claim in Lean 4

```lean
import Mathlib

open MeasureTheory

abbrev Space := EuclideanSpace ℝ (Fin 3)

/-- `N` quantum particles: their masses, their potential energy, and a condition on their wave function. -/
structure Particles (N : ℕ) where
  mass : Fin N → ℝ
  potential : (Fin N → Space) → ℝ
  Allowed : ((Fin N → Space) → ℝ) → Prop

def Particles.IsState {N : ℕ} (S : Particles N) (ψ : (Fin N → Space) → ℝ) : Prop :=
  ContDiff ℝ (⊤ : ℕ∞) ψ ∧ HasCompactSupport ψ ∧ S.Allowed ψ ∧ ∫ x, ψ x ^ 2 = 1

noncomputable def kinetic {N : ℕ} (mass : Fin N → ℝ) (ψ : (Fin N → Space) → ℝ)
    (x : Fin N → Space) : ℝ :=
  ∑ i, ∑ k, fderiv ℝ ψ x (Pi.single i (EuclideanSpace.single k 1)) ^ 2 / (2 * mass i)

noncomputable def Particles.energy {N : ℕ} (S : Particles N) (ψ : (Fin N → Space) → ℝ) : ℝ :=
  ∫ x, (kinetic S.mass ψ x + S.potential x * ψ x ^ 2)

noncomputable def Particles.groundEnergy {N : ℕ} (S : Particles N) : ℝ :=
  sInf (S.energy '' {ψ | S.IsState ψ})

/-- The Pauli principle for electrons, of which the first `up` have spin up and the rest spin down. -/
def Pauli {N : ℕ} (up : ℕ) (ψ : (Fin N → Space) → ℝ) : Prop :=
  ∀ i j : Fin N, i ≠ j → (i.val < up ↔ j.val < up) → ∀ x, ψ (x ∘ Equiv.swap i j) = -ψ x

/-- The Coulomb energy of electrons at `x`, among nuclei given as (charge, position). -/
noncomputable def coulomb {N : ℕ} (nuclei : List (ℝ × Space)) (x : Fin N → Space) : ℝ :=
  ∑ i, ((∑ j ∈ Finset.Iio i, 1 / ‖x i - x j‖) - (nuclei.map fun n => n.1 / ‖x i - n.2‖).sum)

/-- The Coulomb repulsion of the nuclei, with each pair counted once. -/
noncomputable def nuclearRepulsion : List (ℝ × Space) → ℝ
  | [] => 0
  | n :: rest => (rest.map fun m => n.1 * m.1 / ‖n.2 - m.2‖).sum + nuclearRepulsion rest

/-- `N` electrons, `up` of them with spin up, among fixed nuclei. -/
noncomputable def molecule (N up : ℕ) (nuclei : List (ℝ × Space)) : Particles N where
  mass _ := 1
  potential x := coulomb nuclei x + nuclearRepulsion nuclei
  Allowed := Pauli up

/-- The same particles, with a further condition on their wave function. -/
def Particles.restrict {N : ℕ} (S : Particles N) (P : ((Fin N → Space) → ℝ) → Prop) : Particles N :=
  { S with Allowed := fun ψ => S.Allowed ψ ∧ P ψ }

/-- The same particles, with `V` added to their potential energy. -/
def Particles.perturb {N : ℕ} (S : Particles N) (V : (Fin N → Space) → ℝ) : Particles N :=
  { S with potential := fun x => S.potential x + V x }

/-- The energy levels, by the min-max principle. They are counted from 0, with multiplicity. -/
noncomputable def Particles.level {N : ℕ} (S : Particles N) (k : ℕ) : ℝ :=
  sInf {E | ∃ ψ : Fin (k + 1) → (Fin N → Space) → ℝ, ∀ c : Fin (k + 1) → ℝ, ∑ a, c a ^ 2 = 1 →
    S.IsState (∑ a, c a • ψ a) ∧ S.energy (∑ a, c a • ψ a) ≤ E}

noncomputable def mean {N : ℕ} (f ψ : (Fin N → Space) → ℝ) : ℝ :=
  ∫ x, f x * ψ x ^ 2

/-- The value of `A` in the ground state, or its least value if there are several: the lower limit of
`A ψ` as the energy of `ψ` tends to the lowest. -/
noncomputable def Particles.groundValue {N : ℕ} (S : Particles N) (A : ((Fin N → Space) → ℝ) → ℝ) : ℝ :=
  sSup {a | ∃ ε > 0, ∀ ψ, S.IsState ψ → S.energy ψ ≤ S.groundEnergy + ε → a ≤ A ψ}

/-- Fock's condition that the spin can't be raised. With `Pauli up`, it makes the total spin exactly `up - N / 2`. -/
def PureSpin {N : ℕ} (up : ℕ) (ψ : (Fin N → Space) → ℝ) : Prop :=
  ∀ j : Fin N, up ≤ j.val → ∀ x, ψ x = ∑ i : Fin N with i.val < up, ψ (x ∘ Equiv.swap i j)

noncomputable def nuclei : List (ℝ × Space) :=
  [(3, !₂[0.073, 0.015, -2.67]), (2, !₂[-0.251, 0.962, 0.308]), (2, !₂[0.174, 1.006, 2.377]),
   (2, !₂[-0.033, -1.99, 1.32])]

noncomputable def reference : Particles 7 :=
  (molecule 7 4 nuclei).restrict fun ψ =>
    PureSpin 4 ψ

noncomputable def states : Particles 7 :=
  (molecule 7 5 nuclei).restrict fun ψ =>
    PureSpin 5 ψ

noncomputable def quantity : ℝ :=
  states.groundEnergy - reference.groundEnergy

def Claim (bound : ℝ) : Prop :=
  bound ≤ quantity
```

## Numerical facts

These assertions were checked in ball arithmetic. The proof assumes them, as the proposition `Facts` about exact real numbers, with their definitions in the namespace `Numerics`. A body of `...` stands for an array in the certificate.

```python
# Left out here: 43 repetitive lines, which define qm_avg_inv, qm_avg_inv_sq, qm_avg_sq_div, qm_avg_inv_inv, qm_gauss_derivative, qm_gauss_coefficient, qm_boys_down, qm_hermite_coulomb.

def ndv(s: Real, d: Real) -> Real:
    return exp(-d / s) / sqrt(pi * s) ** 3

def kV(s: Real, d: Real) -> Real:
    return 2 / sqrt(pi * s) * boys(0, d / s) if d < 0.000000000000000001 else erf(sqrt(d / s)) / sqrt(d)

def kR(s: Real, d: Real) -> Real:
    return (d + s / 2) * kV(s, d) + s / sqrt(pi * s) * exp(-d / s)

def kI(c: Real, s: Real, d: Real) -> Real:
    return exp(-c * d / (1 + c * s)) / sqrt(1 + c * s) ** 3

def kRc(c: Real, s: Real, d: Real) -> Real:
    return kI(c, s, d) * kR(s / (1 + c * s), d / (1 + c * s) ** 2)

bits = 128

def par(k: Nat) -> Nat: ...
def gl(i: Nat) -> Real: ...
def gx(i: Nat, k: Nat) -> Real: ...
def og(s: Nat) -> Nat: ...
def na(s: Nat) -> Nat: ...
def nM(s: Nat) -> Nat: ...
def nn(s: Nat) -> Nat: ...
def Cd(s: Nat, i: Nat, p: Nat) -> Real: ...
Mg = par(1)
nmax = par(2)

def zn(a: Nat) -> Real:
    return 3 if a == 0 else 2

def sel3(k: Nat, x: Real, y: Real, z: Real) -> Real:
    return x if k == 0 else (y if k == 1 else z)

@table(4, 3)
def rn(a: Nat, k: Nat) -> Real:
    return sel3(k, 0.073, 0.015, -2.67) if a == 0 else (sel3(k, -0.251, 0.962, 0.308) if a == 1 else (sel3(k, 0.174, 1.006, 2.377) if a == 2 else sel3(k, -0.033, -1.99, 1.32)))

VNN = sum(sum(zn(a) * zn(b) / sqrt(sum((rn(a, k) - rn(b, k)) ** 2 for k in range(3))) for b in range(a)) for a in range(4))

@table(par(0))
def gs(i: Nat) -> Real:
    return exp(gl(i))

@table(par(0))
def gw(i: Nat) -> Real:
    return sqrt(sqrt(2 * pi * gs(i))) ** 3

def gd(i: Nat, j: Nat) -> Real:
    return (gx(i, 0) - gx(j, 0)) ** 2 + (gx(i, 1) - gx(j, 1)) ** 2 + (gx(i, 2) - gx(j, 2)) ** 2

def pw(i: Nat, j: Nat) -> Real:
    return gw(i) * gw(j) * ndv(gs(i) + gs(j), gd(i, j))

def ps(i: Nat, j: Nat) -> Real:
    return gs(i) * gs(j) / (gs(i) + gs(j))

def pc(i: Nat, j: Nat, k: Nat) -> Real:
    return (gs(i) * gx(j, k) + gs(j) * gx(i, k)) / (gs(i) + gs(j))

def pn(i: Nat, j: Nat, a: Nat) -> Real:
    return (pc(i, j, 0) - rn(a, 0)) ** 2 + (pc(i, j, 1) - rn(a, 1)) ** 2 + (pc(i, j, 2) - rn(a, 2)) ** 2

def gT(i: Nat, j: Nat) -> Real:
    return (3 / (gs(i) + gs(j)) - 2 * gd(i, j) / (gs(i) + gs(j)) ** 2) * pw(i, j)

def gU(i: Nat, j: Nat) -> Real:
    return pw(i, j) * sum(zn(a) * kV(ps(i, j), pn(i, j, a)) for a in range(4))

def gF(e: Nat, i: Nat, j: Nat) -> Real:
    return 1 / zn(e) * (pw(i, j) * kR(ps(i, j), pn(i, j, e))) if e < 4 else (gw(i) * gw(j) * kV(gs(i) + gs(j), gd(i, j)) / (2 * pi) if e == 4 else (gT(i, j) if e == 5 else gU(i, j)))

def rl(s: Nat, i: Nat) -> Nat:
    return na(s) if i < 4 else (Mg if i < Mg else i + 1)

assert all(na(s) <= Mg and 4 <= Mg and Mg <= nM(s) and nM(s) <= nn(s) for s in range(2))

@table(2, nmax, nmax)
def S0(s: Nat, q: Nat, p: Nat) -> Real:
    return pw(og(s) + p, og(s) + q)

@table(2, nmax, nmax)
def S1(s: Nat, i: Nat, q: Nat) -> Real:
    return sum(Cd(s, i, p) * S0(s, q, p) for p in range(rl(s, i))) if i < nn(s) and q < rl(s, i) else 0

@table(2, nmax, nmax)
def S2(s: Nat, i: Nat, j: Nat) -> Real:
    return sum(S1(s, i, q) * Cd(s, j, q) for q in range(rl(s, j))) if i < nn(s) and j <= i else 0

@table(2, nmax, nmax)
def LL(s: Nat, i: Nat, j: Nat) -> Real:
    r = S2(s, i, j) - sum(sum(sum(sum(LL(s, i, ((a * 7 + b) * 7 + c) * 7 + d) * (LL(s, j, ((a * 7 + b) * 7 + c) * 7 + d) if j < i else LL(s, i, ((a * 7 + b) * 7 + c) * 7 + d)) for d in range(min(7, j - ((a * 7 + b) * 7 + c) * 7))) for c in range(7)) for b in range(7)) for a in range(j // 343 + 1)) if i < nn(s) and j <= i else 1
    return r / LL(s, j, j) if j < i else sqrt(r)

assert all(0 < LL(s, i, i) for s in range(2) for i in range(nn(s)))

@table(2, nmax, nmax)
def CT(s: Nat, p: Nat, i: Nat) -> Real:
    return (Cd(s, i, p) - sum(sum(sum(sum(LL(s, i, ((a * 7 + b) * 7 + c) * 7 + d) * CT(s, p, ((a * 7 + b) * 7 + c) * 7 + d) if p < rl(s, ((a * 7 + b) * 7 + c) * 7 + d) else 0 for d in range(min(7, i - ((a * 7 + b) * 7 + c) * 7))) for c in range(7)) for b in range(7)) for a in range(i // 343 + 1))) / LL(s, i, i) if i < nn(s) and p < rl(s, i) else 0

@table(2, nmax, nmax)
def CC(s: Nat, i: Nat, p: Nat) -> Real:
    return CT(s, p, i)

@table(2, 7, nmax, nmax)
def F0(s: Nat, e: Nat, q: Nat, p: Nat) -> Real:
    return gF(e, og(s) + p, og(s) + q)

@table(2, 7, nmax, nmax)
def F1(s: Nat, e: Nat, i: Nat, q: Nat) -> Real:
    return sum(CC(s, i, p) * F0(s, e, q, p) for p in range(rl(s, i))) if i < nn(s) and q < rl(s, i) else 0

@table(2, 7, nmax, nmax)
def F2(s: Nat, e: Nat, i: Nat, j: Nat) -> Real:
    return sum(F1(s, e, i, q) * CC(s, j, q) for q in range(rl(s, j))) if i < nn(s) and j <= i else 0

def FM(s: Nat, e: Nat, i: Nat, j: Nat) -> Real:
    return F2(s, e, i, j) if j <= i else F2(s, e, j, i)

def tw(i: Nat, j: Nat) -> Real:
    return 1 if i == j else 2

nh = par(3)
def hq(e: Nat, i: Nat, p: Nat) -> Real: ...
def hd(i: Nat) -> Real: ...
def op(s: Nat, t: Nat, k: Nat) -> Real: ...
def Vq(s: Nat, e: Nat, k: Nat) -> Real: ...
def Vs(s: Nat, e: Nat, p: Nat) -> Real: ...
def Aq(s: Nat, t: Nat, i: Nat, j: Nat) -> Real: ...
def ka(s: Nat, t: Nat) -> Real: ...
hc0 = 1 / 162 + (1 + 1 / hd(205)) * hd(204)

assert all(0 < op(s, t, k) for s in range(2) for t in range(2) for k in range(8))

@table(4, 204, nh)
def hc(e: Nat, i: Nat, p: Nat) -> Real:
    return hq(0, i, p) * hd(206) if e < 2 else (hq(0, i, p) * hd(206) - hq(1, i, p) * hd(207) if e == 2 else hq(1, i, p) * hd(207))

@table(4, nh, nh)
def hS(e: Nat, q: Nat, p: Nat) -> Real:
    return pw(p, q) * kV(ps(p, q), pc(p, q, 0) ** 2 + pc(p, q, 1) ** 2 + pc(p, q, 2) ** 2) - gT(p, q) - pw(p, q) / 162 if e == 1 else (gw(p) * gw(q) * kV(gs(p) + gs(q), gd(p, q)) / (2 * pi) if e == 2 else pw(p, q))

@table(4, 204, nh)
def hS1(e: Nat, i: Nat, q: Nat) -> Real:
    return sum(hc(e, i, p) * hS(e, q, p) for p in range(nh))

@table(4, 204, 204)
def hG(e: Nat, i: Nat, j: Nat) -> Real:
    return sum(hS1(e, i, q) * hc(e, j, q) for q in range(nh))

assert all(0 < hd(i) for i in range(206))
assert psd(204, lambda i, j: hG(1, i, j) - (hd(i) ** 2 if i == j else 0))
assert 74 / 27 - sum(2 * hd(i) - hG(0, i, i) for i in range(204)) <= hd(204)

@table(2, 10, nmax, nmax)
def VV(s: Nat, e: Nat, i: Nat, p: Nat) -> Real:
    return Vq(s, e, i * (i + 1) // 2 + p) * Vs(s, e, p) if p <= i else 0

@table(2, 5, nmax, nmax)
def VT(s: Nat, e: Nat, p: Nat, i: Nat) -> Real:
    return VV(s, e, i, p)

@table(2, 5, nmax, nmax)
def K1(s: Nat, e: Nat, i: Nat, q: Nat) -> Real:
    return sum(VV(s, e, i, p) * FM(s, e, q, p) for p in range(i + 1)) if i < nn(s) and q <= i else 0

@table(2, 5, nmax, nmax)
def K2(s: Nat, e: Nat, i: Nat, j: Nat) -> Real:
    return (2 if i == j else 0) - sum(K1(s, e, i, q) * VV(s, e, j, q) for q in range(j + 1)) if i < nn(s) and j <= i else 0

@table(2, 5, nmax, nmax)
def K3(s: Nat, e: Nat, i: Nat, j: Nat) -> Real:
    return K2(s, e, i, j) if j <= i else K2(s, e, j, i)

@table(2, 5, nmax, nmax)
def K4(s: Nat, e: Nat, p: Nat, j: Nat) -> Real:
    return sum(VT(s, e, p, p + i) * K3(s, e, j, p + i) for i in range(nn(s) - p)) if j < nn(s) and p <= j else 0

@table(2, 5, nmax, nmax)
def K5(s: Nat, e: Nat, q: Nat, p: Nat) -> Real:
    return sum(VT(s, e, q, q + j) * K4(s, e, p, q + j) for j in range(nn(s) - q)) if p <= q else 0

def Kb(s: Nat, e: Nat, i: Nat, j: Nat) -> Real:
    return K5(s, e, i, j) if j <= i else K5(s, e, j, i)

@table(2, nmax, nmax)
def Ub(s: Nat, i: Nat, j: Nat) -> Real:
    return sum(Kb(s, e, i, j) for e in range(4))

@table(2, nmax, nmax)
def Tb(s: Nat, i: Nat, j: Nat) -> Real:
    return Kb(s, 4, i, j)

@table(2, nmax, nmax)
def dU(s: Nat, i: Nat, j: Nat) -> Real:
    return FM(s, 6, i, j) - Ub(s, i, j)

@table(2, 2)
def oc(s: Nat, t: Nat) -> Real:
    return op(s, t, 4) ** 2 * hc0

@table(2, 2, 4, nmax, nh)
def hO(s: Nat, t: Nat, a: Nat, p: Nat, q: Nat) -> Real:
    i = og(s) + p
    Z = op(s, t, 4)
    return gw(q) / sqrt(Z ** 3) * gw(i) * ndv(gs(q) / Z ** 2 + gs(i), (rn(a, 0) + gx(q, 0) / Z - gx(i, 0)) ** 2 + (rn(a, 1) + gx(q, 1) / Z - gx(i, 1)) ** 2 + (rn(a, 2) + gx(q, 2) / Z - gx(i, 2)) ** 2)

@table(2, 2, 4, 204, nmax)
def hO1(s: Nat, t: Nat, a: Nat, i: Nat, p: Nat) -> Real:
    return sum(hc(0, i, q) * hO(s, t, a, p, q) for q in range(nh)) if p < nn(s) else 0

@table(2, 2, 4, nmax, 204)
def hO2(s: Nat, t: Nat, a: Nat, b: Nat, i: Nat) -> Real:
    return sum(hO1(s, t, a, i, p) * CC(s, b, p) for p in range(rl(s, b))) if b < nn(s) else 0

@table(2, 2, nmax, nmax)
def hK(s: Nat, t: Nat, p: Nat, q: Nat) -> Real:
    return sum(zn(a) * sum(hO2(s, t, a, p, i) * hO2(s, t, a, q, i) for i in range(204)) for a in range(4)) if p < nn(s) and q <= p else 0

def DM(s: Nat, t: Nat, i: Nat, j: Nat) -> Real:
    return FM(s, 5, i, j) + (oc(s, t) if i == j else 0)

def kz(s: Nat, t: Nat) -> Real:
    return op(s, t, 4) * (1 + hd(205))

def GM(s: Nat, t: Nat, i: Nat, j: Nat) -> Real:
    return 1 / op(s, t, 5) * dU(s, i, j) + 9 / op(s, t, 4) * DM(s, t, i, j) + kz(s, t) * (1 + op(s, t, 7)) * (hK(s, t, i, j) if j <= i else hK(s, t, j, i)) - Ub(s, i, j)

@table(2, 5, nmax, nmax)
def J0(s: Nat, e: Nat, i: Nat, j: Nat) -> Real:
    return DM(s, e, i, j) if e < 2 else (GM(s, e - 2, i, j) if e < 4 else FM(s, 5, i, j) - Tb(s, i, j))

@table(2, 5, nmax, nmax)
def J1(s: Nat, e: Nat, i: Nat, q: Nat) -> Real:
    return sum(VV(s, e + 5, i, p) * J0(s, e, q, p) for p in range(i + 1)) if i < nn(s) and q <= i else 0

@table(2, 5, nmax, nmax)
def J2(s: Nat, e: Nat, i: Nat, j: Nat) -> Real:
    return sum(J1(s, e, i, q) * VV(s, e + 5, j, q) for q in range(j + 1)) if i < nn(s) and j <= i else 0

assert all(psd(nn(s), lambda i, j: (1 if i == j else 0) - (J2(s, e, i, j) if j <= i else J2(s, e, j, i))) for s in range(2) for e in range(5))

@table(2, 2, 4, 204, nmax)
def hO3(s: Nat, t: Nat, a: Nat, i: Nat, k: Nat) -> Real:
    return sum(VV(s, t + 5, k, p) * hO2(s, t, a, p, i) for p in range(k + 1)) if k < nn(s) else 0

assert all(psd(204, lambda i, j: (op(s, t, a) if i == j else 0) - hG(2, i, j) / op(s, t, 4) ** 2 - hG(3, i, j) / oc(s, t) + (tw(i, j) * sum(hO3(s, t, a, i, k) * hO3(s, t, a, j, k) for k in range(nn(s))) if j <= i else 0)) for s in range(2) for t in range(2) for a in range(4))
assert all(op(s, t, 6) <= 1 - ka(s, t) - (1 + op(s, t, 5)) * (9 / op(s, t, 4) + kz(s, t) * (1 + 1 / op(s, t, 7)) * sum(zn(a) * op(s, t, a) for a in range(4))) for s in range(2) for t in range(2))

@table(2, 2, nmax, nmax)
def Z0(s: Nat, t: Nat, i: Nat, k: Nat) -> Real:
    return sum(VV(s, t + 7, k, p) * dU(s, i, p) for p in range(k + 1)) if i < nn(s) and k < nn(s) else 0

@table(2, 2, nmax, nmax)
def Z1(s: Nat, t: Nat, i: Nat, k: Nat) -> Real:
    return sum(VV(s, t + 7, k, p) * Ub(s, i, p) for p in range(k + 1)) if i < nn(s) and k < nn(s) else 0

@table(2, nmax, nmax)
def ZT(s: Nat, i: Nat, k: Nat) -> Real:
    return sum(VV(s, 9, k, p) * Tb(s, i, p) for p in range(k + 1)) if i < nn(s) and k < nn(s) else 0

@table(2, 2, nmax, nmax)
def Z2(s: Nat, t: Nat, i: Nat, k: Nat) -> Real:
    return ZT(s, i, k) + oc(s, t) * VV(s, 9, k, i)

def AA(s: Nat, t: Nat, i: Nat, j: Nat) -> Real:
    return Aq(s, t, i, j) if j <= i else Aq(s, t, j, i)

def MF(s: Nat, t: Nat, i: Nat, j: Nat) -> Real:
    return Ub(s, i, j) + (AA(s, t, i, j) if i < nM(s) and j < nM(s) else 0) + ka(s, t) * (DM(s, t, i, j) + (oc(s, t) if i == j else 0) if i < 4 and j < 4 else 0)

def MX(s: Nat, t: Nat, i: Nat, j: Nat) -> Real:
    return 2 * ka(s, t) * (DM(s, t, i, j) if i < nn(s) and j < 4 else 0)

def PA(s: Nat, t: Nat, i: Nat, j: Nat) -> Real:
    return (1 - ka(s, t)) * DM(s, t, i, j) - (1 + 1 / op(s, t, 5)) * dU(s, i, j) - MF(s, t, i, j) + MX(s, t, i, j) + (1 + op(s, t, 5)) / op(s, t, 5) ** 2 * (tw(i, j) * sum(Z0(s, t, i, k) * Z0(s, t, j, k) for k in range(nn(s))) if j <= i else 0)

def PB(s: Nat, t: Nat, i: Nat, j: Nat) -> Real:
    return MX(s, t, i, j) - MF(s, t, i, j) - MF(s, t, j, i) + 2 * (1 + op(s, t, 5)) / op(s, t, 5) * sum(Z0(s, t, i, k) * Z1(s, t, j, k) for k in range(nn(s)))

def PC(s: Nat, t: Nat, i: Nat, j: Nat) -> Real:
    return op(s, t, 6) * (Tb(s, i, j) + (oc(s, t) if i == j else 0) + (tw(i, j) * sum(Z2(s, t, i, k) * Z2(s, t, j, k) for k in range(nn(s))) if j <= i else 0)) - MF(s, t, i, j) + (1 + op(s, t, 5)) * (Ub(s, i, j) + (tw(i, j) * sum(Z1(s, t, i, k) * Z1(s, t, j, k) for k in range(nn(s))) if j <= i else 0))

assert all(psd(nn(s) + nn(s), lambda i, j: (PA(s, t, i, j) if j < nn(s) else PB(s, t, i, j - nn(s))) if i < nn(s) else (0 if j < nn(s) else PC(s, t, i - nn(s), j - nn(s)))) for s in range(2) for t in range(2))

ng = par(4)
mmax = par(5)
tmax = par(6)
amax = par(7)
pmax = par(8)
gv = Mg - 4
def nT(s: Nat) -> Nat: ...
def tP(s: Nat, x: Nat, a: Nat) -> Nat: ...
def gcl(t: Nat) -> Real: ...
def Ct(s: Nat, e: Nat, a: Nat) -> Real: ...
def Co(s: Nat, e: Nat, j: Nat, a: Nat) -> Real: ...
def Rq(s: Nat, x: Nat, j: Nat, a: Nat, b: Nat) -> Real: ...
def Rs(s: Nat, x: Nat, j: Nat, a: Nat) -> Real: ...
def Gq(s: Nat, x: Nat, e: Nat, a: Nat, b: Nat) -> Real: ...
def od(s: Nat, b: Nat) -> Real: ...
def dl(k: Nat) -> Real: ...

def nv(s: Nat) -> Nat:
    return nM(s) - 4

def tA(s: Nat, x: Nat, a: Nat) -> Nat:
    return tP(s, 0, a) if a < ng else tP(s, x, a)

def ex(x: Nat, e: Nat) -> Nat:
    return e if x == 0 else e % 4 * 4 + e // 4

assert 0 < dl(0)
assert all(ng <= nT(s) and all(tP(s, x, ng + a) < Mg for x in range(2) for a in range(nT(s) - ng)) for s in range(2))

@table(tmax)
def tC(a: Nat) -> Real:
    return exp(gcl(a)) if a < ng else 0

@table(2, pmax, pmax)
def PW(s: Nat, p: Nat, q: Nat) -> Real:
    return pw(og(s) + p, og(s) + q)

@table(2, pmax, pmax)
def PS(s: Nat, p: Nat, q: Nat) -> Real:
    return ps(og(s) + p, og(s) + q)

@table(2, pmax, pmax, 3)
def PX(s: Nat, p: Nat, q: Nat, k: Nat) -> Real:
    return pc(og(s) + p, og(s) + q, k)

def PD(s: Nat, p: Nat, q: Nat, a: Nat, b: Nat) -> Real:
    return (PX(s, p, a, 0) - PX(s, q, b, 0)) ** 2 + (PX(s, p, a, 1) - PX(s, q, b, 1)) ** 2 + (PX(s, p, a, 2) - PX(s, q, b, 2)) ** 2

def KK(s: Nat, p: Nat, q: Nat, a: Nat, b: Nat) -> Real:
    return PW(s, p, a) * PW(s, q, b) * kR(PS(s, p, a) + PS(s, q, b), PD(s, p, q, a, b))

def KC(s: Nat, c: Real, p: Nat, q: Nat, a: Nat, b: Nat) -> Real:
    return PW(s, p, a) * PW(s, q, b) * kRc(c, PS(s, p, a) + PS(s, q, b), PD(s, p, q, a, b))

@table(2, 2, tmax, tmax)
def RT0(s: Nat, x: Nat, a: Nat, b: Nat) -> Real:
    return (KC(s, tC(a) + tC(b), tA(s, 0, a), tA(s, 1, a), tA(s, x, b), tA(s, 1 - x, b)) if b < ng else KK(s, tA(s, 0, a), tA(s, 1, a), tA(s, x, b), tA(s, 1 - x, b))) if a < nT(s) and b <= a else 0

@table(2, tmax, 16)
def RTg(s: Nat, a: Nat, e: Nat) -> Real:
    return sum(Ct(s, ex(x, e), b) * (RT0(s, x, a, b) if b <= a else RT0(s, x, b, a)) for x in range(2) for b in range(nT(s)))

@table(2, 2, mmax, tmax, amax)
def RM0(s: Nat, x: Nat, p: Nat, b: Nat, i: Nat) -> Real:
    return (KC(s, tC(b), i, p, tA(s, x, b), tA(s, 1 - x, b)) if b < ng else KK(s, i, p, tA(s, x, b), tA(s, 1 - x, b))) if p < nM(s) and b < nT(s) and i < na(s) else 0

@table(2, 2, mmax, tmax, 4)
def RM1(s: Nat, x: Nat, p: Nat, b: Nat, j: Nat) -> Real:
    return sum(CC(s, j, i) * RM0(s, x, p, b, i) for i in range(na(s)))

@table(2, mmax, 4, 16)
def RM2(s: Nat, p: Nat, j: Nat, e: Nat) -> Real:
    return sum(Ct(s, ex(x, e), b) * RM1(s, x, p, b, j) for x in range(2) for b in range(nT(s)))

@table(2, 16, 4, mmax)
def rT(s: Nat, e: Nat, j: Nat, a: Nat) -> Real:
    return sum(CC(s, a, p) * RM2(s, p, j, e) for p in range(rl(s, a)))

@table(2, mmax, mmax + 1, amax, amax)
def OO0(s: Nat, p: Nat, q: Nat, i: Nat, k: Nat) -> Real:
    return ((KK(s, i, p, k, q) if k <= i else 0) if q <= p else KK(s, i, p, q - 1, k)) if p < nM(s) and q <= nM(s) and i < na(s) and k < na(s) else 0

def OOa(s: Nat, p: Nat, q: Nat, i: Nat, k: Nat) -> Real:
    return OO0(s, p, q, i, k) if k <= i else OO0(s, p, q, k, i)

def OO(s: Nat, x: Nat, p: Nat, q: Nat, i: Nat, k: Nat) -> Real:
    return (OOa(s, p, q, i, k) if q <= p else OOa(s, q, p, i, k)) if x == 0 else (OO0(s, p, q + 1, i, k) if p <= q else OO0(s, q, p + 1, k, i))

@table(2, 2, mmax, mmax, amax, 4)
def OO1(s: Nat, x: Nat, p: Nat, q: Nat, i: Nat, l: Nat) -> Real:
    return sum(CC(s, l, k) * OO(s, x, p, q, i, k) for k in range(na(s)))

@table(2, 2, mmax, 4, 4, mmax)
def OO2(s: Nat, x: Nat, p: Nat, j: Nat, l: Nat, q: Nat) -> Real:
    return sum(CC(s, j, i) * OO1(s, x, p, q, i, l) for i in range(na(s)))

@table(2, 2, 4, 4, mmax, mmax)
def OO3(s: Nat, x: Nat, j: Nat, l: Nat, b: Nat, p: Nat) -> Real:
    return sum(CC(s, b, q) * OO2(s, x, p, j, l, q) for q in range(rl(s, b))) if b < nM(s) else 0

@table(2, 2, 4, mmax, 4, mmax)
def OO4(s: Nat, x: Nat, j: Nat, a: Nat, l: Nat, b: Nat) -> Real:
    return sum(CC(s, a, p) * OO3(s, x, j, l, b, p) for p in range(rl(s, a))) if a < nM(s) else 0

@table(2, 16, 4, mmax)
def rO(s: Nat, e: Nat, j: Nat, a: Nat) -> Real:
    return sum(Co(s, ex(x, e), l, b) * OO4(s, x, j, a, l, b) for x in range(2) for l in range(4) for b in range(nM(s)))

@table(2, 2, 4, mmax, mmax)
def Rb(s: Nat, x: Nat, j: Nat, a: Nat, b: Nat) -> Real:
    return (Rq(s, x, j, a, b) if b <= a else Rq(s, x, j, b, a)) * Rs(s, x, j, a) * Rs(s, x, j, b)

def RP(s: Nat, z: Real, j: Nat, a: Nat, l: Nat, b: Nat) -> Real:
    return (1 if j == l else 0) * Rb(s, 0, j, a, b) - OO4(s, 0, j, 4 + a, l, 4 + b) - z * OO4(s, 1, j, 4 + a, l, 4 + b)

assert all(psd(4 * nv(s), lambda i, k: RP(s, 1 - 2 * real(z), i // nv(s), i % nv(s), k // nv(s), k % nv(s))) for s in range(2) for z in range(2))

@table(2, 4, mmax, mmax)
def XR(s: Nat, j: Nat, a: Nat, b: Nat) -> Real:
    return sum(Rb(s, 1, j, a, c) * Rb(s, 0, j, b, c) for c in range(nv(s)))

@table(2, 4, mmax, mmax)
def B0(s: Nat, j: Nat, a: Nat, b: Nat) -> Real:
    return 2 * Rb(s, 1, j, b, a) - sum(Rb(s, 1, j, a, c) * XR(s, j, b, c) for c in range(nv(s)))

@table(2, 4, mmax, mmax)
def BB(s: Nat, j: Nat, a: Nat, b: Nat) -> Real:
    return (B0(s, j, a, b) + B0(s, j, b, a)) / 2

def rr(s: Nat, j: Nat, e: Nat, a: Nat) -> Real:
    return rT(s, e, j, 4 + a) + rO(s, e, j, 4 + a)

@table(2, 4, 16, mmax)
def Br(s: Nat, j: Nat, e: Nat, a: Nat) -> Real:
    return sum(rr(s, j, e, b) * BB(s, j, a, b) for b in range(nv(s)))

@table(2, 16, ng)
def aa(s: Nat, e: Nat, t: Nat) -> Real:
    return Ct(s, e, t) + Ct(s, ex(1, e), t)

def gi(s: Nat, t: Nat) -> Nat:
    return og(s) + tP(s, 0, t)

@table(2, ng, amax)
def uw(s: Nat, t: Nat, i: Nat) -> Real:
    g = gi(s, t)
    h = og(s) + i
    return gw(g) * (pw(g, h) * sqrt(pi * (1 / tC(t))) ** 3) * ndv(gs(g) + (1 / tC(t) + ps(g, h)), (gx(g, 0) - pc(g, h, 0)) ** 2 + (gx(g, 1) - pc(g, h, 1)) ** 2 + (gx(g, 2) - pc(g, h, 2)) ** 2)

@table(2, ng, amax)
def us(s: Nat, t: Nat, i: Nat) -> Real:
    g = gi(s, t)
    z = 1 / tC(t) + ps(g, og(s) + i)
    return gs(g) * z / (gs(g) + z)

@table(2, ng, amax, 3)
def uc(s: Nat, t: Nat, i: Nat, k: Nat) -> Real:
    g = gi(s, t)
    z = 1 / tC(t) + ps(g, og(s) + i)
    return (gs(g) * pc(g, og(s) + i, k) + z * gx(g, k)) / (gs(g) + z)

@table(2, ng, ng, amax, amax)
def uu(s: Nat, t: Nat, r: Nat, i: Nat, k: Nat) -> Real:
    return uw(s, t, i) * uw(s, r, k) * ndv(us(s, t, i) + us(s, r, k), (uc(s, t, i, 0) - uc(s, r, k, 0)) ** 2 + (uc(s, t, i, 1) - uc(s, r, k, 1)) ** 2 + (uc(s, t, i, 2) - uc(s, r, k, 2)) ** 2)

@table(2, ng, 4, mmax)
def ug(s: Nat, t: Nat, j: Nat, p: Nat) -> Real:
    g = og(s) + p
    return sum(CC(s, j, i) * (uw(s, t, i) * gw(g) * ndv(us(s, t, i) + gs(g), (uc(s, t, i, 0) - gx(g, 0)) ** 2 + (uc(s, t, i, 1) - gx(g, 1)) ** 2 + (uc(s, t, i, 2) - gx(g, 2)) ** 2)) for i in range(na(s)))

@table(2, 4, ng, mmax)
def ue(s: Nat, j: Nat, t: Nat, a: Nat) -> Real:
    return sum(ug(s, t, j, p) * CC(s, a, p) for p in range(rl(s, a)))

@table(2, 4, ng, ng)
def Gg(s: Nat, j: Nat, t: Nat, r: Nat) -> Real:
    return sum(CC(s, j, i) * uu(s, t, r, i, k) * CC(s, j, k) for i in range(na(s)) for k in range(na(s))) - sum(ue(s, j, t, a) * ue(s, j, r, a) for a in range(nM(s)))

@table(2, Mg, Mg)
def Se(s: Nat, a: Nat, p: Nat) -> Real:
    return sum(CC(s, a, q) * PW(s, p, q) for q in range(rl(s, a)))

@table(2, 16, Mg, Mg)
def E1(s: Nat, e: Nat, b: Nat, p: Nat) -> Real:
    return sum(Ct(s, e, ng + a) * Se(s, b, tP(s, 1, ng + a)) if tP(s, 0, ng + a) == p else 0 for a in range(nT(s) - ng))

@table(2, 16, Mg, Mg)
def E2(s: Nat, e: Nat, a: Nat, b: Nat) -> Real:
    return sum(Se(s, a, p) * E1(s, e, b, p) for p in range(Mg))

def EP(s: Nat, e: Nat, a: Nat, b: Nat) -> Real:
    return (E2(s, e, a, b) if a < Mg and b < Mg else 0) + (Co(s, e, a, b) if a < 4 and b < nM(s) else 0)

def EG(s: Nat, e: Nat, a: Nat, b: Nat) -> Real:
    return EP(s, e, a, b) + EP(s, ex(1, e), b, a)

@table(2, 16, 4, mmax)
def Go(s: Nat, e: Nat, j: Nat, a: Nat) -> Real:
    return sum(aa(s, e, t) * ue(s, j, t, a) for t in range(ng)) + EG(s, e, j, a)

def LM(s: Nat, j: Nat, a: Nat, e: Nat) -> Real:
    return Go(s, e, j, 4 + a) - Br(s, j, e, a)

def VR(s: Nat, e: Nat, f: Nat) -> Real:
    return sum(Ct(s, e, a) * RTg(s, a, f) for a in range(nT(s))) + sum(Co(s, e, j, a) * (2 * rT(s, f, j, a) + rO(s, f, j, a)) for j in range(4) for a in range(nM(s)))

def VB(s: Nat, j: Nat, e: Nat, f: Nat) -> Real:
    return sum(rr(s, j, e, a) * Br(s, j, f, a) for a in range(nv(s)))

def VG(s: Nat, j: Nat, e: Nat, f: Nat) -> Real:
    return sum(aa(s, e, t) * Gg(s, j, t, r) * aa(s, f, r) for t in range(ng) for r in range(ng))

@table(2, 16, 16)
def Vo(s: Nat, e: Nat, f: Nat) -> Real:
    return Go(s, f, e // 4, e % 4) - VR(s, e, f) + sum(VB(s, j, e, f) - VG(s, j, e, f) / dl(0) for j in range(4))

@table(2, 16, Mg, Mg)
def GT(s: Nat, e: Nat, a: Nat, b: Nat) -> Real:
    return Gq(s, 0, e, a, b) * dl(1)

def GN(s: Nat, e: Nat, a: Nat, b: Nat) -> Real:
    return Gq(s, 1, e, a, b) * dl(1)

@table(2, 16, gv, gv)
def GW(s: Nat, e: Nat, a: Nat, b: Nat) -> Real:
    return EG(s, e, 4 + a, 4 + b) - GT(s, e, 4 + a, 4 + b) + (GN(s, e, a, b) - GN(s, ex(1, e), b, a))

def oq(s: Nat, x: Nat, b: Nat) -> Real:
    return real(x) * (od(s, b) if b < gv else 0)

@table(2, 3, 16, Mg, Mg)
def GV(s: Nat, x: Nat, e: Nat, a: Nat, b: Nat) -> Real:
    return Gq(s, 2, e, a, b) * dl(1) if x == 0 else GT(s, e, a, b) - (oq(s, x - 1, b - 4) if 4 <= b else 0) * real(x - 1) * (Gq(s, 2, e, a, b) * dl(1))

@table(2, 2, 16, Mg, Mg)
def GP1(s: Nat, x: Nat, e: Nat, q: Nat, a: Nat) -> Real:
    return sum(GV(s, x + 1, e, a, b) * CC(s, b, q) for b in range(Mg))

@table(2, 2, 16, Mg, Mg)
def GP2(s: Nat, x: Nat, e: Nat, p: Nat, q: Nat) -> Real:
    return sum(GP1(s, x, e, q, a) * CC(s, a, p) for a in range(Mg))

@table(2, ng)
def Ww(s: Nat, t: Nat) -> Real:
    g = gi(s, t)
    return gw(g) * (gw(g) * sqrt(pi * (1 / tC(t))) ** 3) * ndv(gs(g) + (1 / tC(t) + gs(g)), gd(g, g))

@table(2, ng)
def Ws(s: Nat, t: Nat) -> Real:
    g = gi(s, t)
    return gs(g) * (1 / tC(t) + gs(g)) / (gs(g) + (1 / tC(t) + gs(g)))

@table(2, ng, 3)
def Wc(s: Nat, t: Nat, k: Nat) -> Real:
    g = gi(s, t)
    return (gs(g) * gx(g, k) + (1 / tC(t) + gs(g)) * gx(g, k)) / (gs(g) + (1 / tC(t) + gs(g)))

@table(2, ng)
def Wd(s: Nat, t: Nat) -> Real:
    return 1 + tC(t) * gs(gi(s, t))

@table(2, ng, ng)
def TG(s: Nat, t: Nat, u: Nat) -> Real:
    z = Ws(s, t) + Ws(s, u)
    d = 1 / Wd(s, u) - 1 / Wd(s, t)
    return Ww(s, t) * Ww(s, u) * ndv(z, (Wc(s, t, 0) - Wc(s, u, 0)) ** 2 + (Wc(s, t, 1) - Wc(s, u, 1)) ** 2 + (Wc(s, t, 2) - Wc(s, u, 2)) ** 2) * kV(gs(gi(s, t)) / Wd(s, t) + gs(gi(s, u)) / Wd(s, u) + d ** 2 * (Ws(s, t) * Ws(s, u) / z), sum((1 / Wd(s, t) * gx(gi(s, t), k) - 1 / Wd(s, u) * gx(gi(s, u), k) + d * ((Ws(s, t) * Wc(s, u, k) + Ws(s, u) * Wc(s, t, k)) / z)) ** 2 for k in range(3))) / (2 * pi)

@table(2, ng, Mg, Mg)
def TP(s: Nat, t: Nat, p: Nat, q: Nat) -> Real:
    g = og(s) + p
    h = og(s) + q
    z = Ws(s, t) + gs(h)
    d = 1 - 1 / Wd(s, t)
    return Ww(s, t) * (gw(g) * gw(h)) * ndv(z, (Wc(s, t, 0) - gx(h, 0)) ** 2 + (Wc(s, t, 1) - gx(h, 1)) ** 2 + (Wc(s, t, 2) - gx(h, 2)) ** 2) * kV(gs(gi(s, t)) / Wd(s, t) + gs(g) + d ** 2 * (Ws(s, t) * gs(h) / z), sum((1 / Wd(s, t) * gx(gi(s, t), k) - 1 * gx(g, k) + d * ((Ws(s, t) * gx(h, k) + gs(h) * Wc(s, t, k)) / z)) ** 2 for k in range(3))) / (2 * pi)

@table(2, 2, 16, ng)
def TX(s: Nat, x: Nat, e: Nat, t: Nat) -> Real:
    return sum(GP2(s, x, e, p, q) * TP(s, t, p, q) for p in range(Mg) for q in range(Mg))

@table(2, 3, 16, Mg, Mg)
def TY(s: Nat, x: Nat, e: Nat, a: Nat, b: Nat) -> Real:
    return sum(GV(s, x, e, c, b) * FM(s, 4, a, c) for c in range(Mg))

@table(2, 3, 16, 16)
def TZ(s: Nat, x: Nat, e: Nat, f: Nat) -> Real:
    return sum(GV(s, x, e, a, b) * TY(s, x, f, a, b) for a in range(Mg) for b in range(Mg))

@table(2, 2, 16, 16)
def TT(s: Nat, x: Nat, e: Nat, f: Nat) -> Real:
    return sum(aa(s, e, t) * TG(s, t, u) * aa(s, f, u) for t in range(ng) for u in range(ng)) + 2 * sum(aa(s, e, t) * TX(s, x, f, t) for t in range(ng)) + TZ(s, x + 1, e, f)

def th(s: Nat, J: Nat) -> Real: ...
def De(s: Nat, J: Nat) -> Real: ...
def Cq(s: Nat, J: Nat, i: Nat, j: Nat) -> Real: ...
def Cs(s: Nat, J: Nat) -> Real: ...
def Yq(s: Nat, J: Nat, a: Nat, b: Nat) -> Real: ...
def Ys(s: Nat, J: Nat, a: Nat) -> Real: ...
def ga(s: Nat, J: Nat) -> Real: ...
def EL(s: Nat) -> Real: ...

def dig(J: Nat, j: Nat) -> Nat:
    return J // 3 ** j % 3

@table(2, 81)
def kJ(s: Nat, J: Nat) -> Real:
    return (1 - th(s, J)) * ka(s, 0) + th(s, J) * ka(s, 1)

def EJ(s: Nat, J: Nat) -> Real:
    return (1 - th(s, J)) * (1 - ka(s, 0)) * oc(s, 0) + th(s, J) * (1 - ka(s, 1)) * oc(s, 1)

def AJ(s: Nat, J: Nat, i: Nat, j: Nat) -> Real:
    return (1 - th(s, J)) * AA(s, 0, i, j) + th(s, J) * AA(s, 1, i, j) - (EJ(s, J) if i == j else 0)

def WJ(s: Nat, J: Nat, a: Nat, b: Nat) -> Real:
    return sum(real(dig(J, j)) * BB(s, j, a, b) for j in range(4)) + (De(s, J) - ga(s, J) * oq(s, 1, a) ** 2 if a == b else 0)

def LJ(s: Nat, a: Nat, j: Nat) -> Real:
    return 2 * LM(s, j // 16, a, j % 16)

def DJ(i: Nat, j: Nat) -> Real:
    return 2 if i == j else 0

def CJ(s: Nat, J: Nat, i: Nat, j: Nat) -> Real:
    return Cq(s, J, i, j) * Cs(s, J)

@table(2, 81, gv, gv)
def YJ(s: Nat, J: Nat, a: Nat, b: Nat) -> Real:
    return Yq(s, J, a, b) * Ys(s, J, a) * Ys(s, J, b) if b <= a else 0

def SM(s: Nat, J: Nat, i: Nat, j: Nat) -> Real:
    return ((AJ(s, J, i - 64, j - 64) if (64 <= i and i < 64 + nM(s)) and (64 <= j and j < 64 + nM(s)) else 0)
        + (WJ(s, J, i - 68, j - 68) if (68 <= i and i < 68 + nv(s)) and (68 <= j and j < 68 + nv(s)) else 0)
        + (LJ(s, i - 68, j - 0) if (68 <= i and i < 68 + nv(s)) and (0 <= j and j < 0 + 64) else 0)
        + (DJ(i - 68, j - (64 + nM(s))) if (68 <= i and i < 68 + gv) and (64 + nM(s) <= j and j < 64 + nM(s) + gv) else 0)
        + (YJ(s, J, i - (64 + nM(s)), j - (64 + nM(s))) if (64 + nM(s) <= i and i < 64 + nM(s) + gv) and (64 + nM(s) <= j and j < 64 + nM(s) + gv) else 0)
        - (CJ(s, J, i, j) if i < 68 and j < 68 else 0))

assert all(0 <= th(s, J) and th(s, J) <= 1 and 0 < kJ(s, J) and 0 <= De(s, J) - EJ(s, J) - sum(real(dig(J, j)) for j in range(4)) * dl(0) for s in range(2) for J in range(81))
assert all(psd(64 + nM(s) + gv, lambda i, j: SM(s, J, i, j)) for J in range(81) for s in range(2))

def tJ(s: Nat, J: Nat) -> Nat:
    return s if sum(dig(J, j) for j in range(4)) == 4 else 0

@table(2, 2, 16, gv, gv)
def GWw(s: Nat, x: Nat, e: Nat, a: Nat, c: Nat) -> Real:
    return GW(s, e, a, c) / (1 + oq(s, x, c) ** 2)

@table(2, 2, 16, 16, gv, gv)
def GY0(s: Nat, x: Nat, e: Nat, f: Nat, a: Nat, b: Nat) -> Real:
    return sum(GW(s, e, a, c) * GWw(s, x, f, b, c) for c in range(gv)) if b <= a and x <= s else 0

@table(2, 2, 81, 16, 16)
def GY(s: Nat, x: Nat, J: Nat, e: Nat, f: Nat) -> Real:
    return sum(sum(YJ(s, J, a, b) * GY0(s, x, e, f, a, b) for b in range(a + 1)) for a in range(gv)) if x <= tJ(s, J) else 0

def CY(s: Nat, x: Nat, J: Nat, e: Nat, f: Nat) -> Real:
    return GY(s, x, J, e, f) + (TT(s, x, e, f) + real(x) ** 2 * TZ(s, 0, e, f)) / kJ(s, J)

def VJ(s: Nat, k: Nat, w: Real, J: Nat, e: Nat, f: Nat) -> Real:
    return Vo(s, e, f) - (CY(s, 0, J, e, f) + (real(k) + real(tJ(s, J)) ** 2 * w) * CY(s, tJ(s, J), J, e, f)) / 4

def bt(p: Nat, K: Nat) -> Nat:
    return K // 2 ** p % 2

@table(8, 256)
def fl(p: Nat, K: Nat) -> Nat:
    return K - 2 ** p if bt(p, K) == 1 else K + 2 ** p

assert all(fl(p, K) < 256 and all(bt(q, fl(p, K)) == (1 - bt(q, K) if q == p else bt(q, K)) for q in range(8)) for p in range(8) for K in range(256))

def ph(p: Nat, K: Nat) -> Real:
    return prod(((-1 if q < p else 1) if bt(q, K) == 1 else 1) for q in range(8))

@table(2, 8, 256)
def ac(z: Nat, p: Nat, K: Nat) -> Real:
    return ph(p, K) if bt(p, K) == z else 0

@table(256)
def pat(K: Nat) -> Nat:
    return sum((bt(2 * j, K) + bt(2 * j + 1, K)) * 3 ** j for j in range(4))

def X1(p: Nat, K: Nat, I: Nat) -> Real:
    return ac(0, p, K) if fl(p, K) == I else 0

def X2(q: Nat, p: Nat, K: Nat, I: Nat) -> Real:
    return ac(0, q, K) * X1(p, fl(q, K), I)

def X3(r: Nat, q: Nat, p: Nat, K: Nat, I: Nat) -> Real:
    return ac(1, r, K) * X2(q, p, fl(r, K), I)

def XA(t: Nat, K: Nat, I: Nat, e: Nat) -> Real:
    return sum(X3(2 * (e // 16) + g, 2 * (e // 4 % 4) + g, 2 * (e % 4) + t, K, I) for g in range(2)) if e < 64 else X1(2 * (e % 4) + t, K, I)

def XB(g: Nat, t: Nat, K: Nat, I: Nat, e: Nat) -> Real:
    return X2(2 * (e % 4) + t, 2 * (e // 4) + g, K, I)

@table(2, 256, 256)
def nzA(t: Nat, K: Nat, I: Nat) -> Nat:
    return sum(0 if XA(t, K, I, e) == 0 else 1 for e in range(68))

@table(2, 2, 256, 256)
def nzB(g: Nat, t: Nat, K: Nat, I: Nat) -> Nat:
    return sum(0 if XB(g, t, K, I, e) == 0 else 1 for e in range(16))

def HA(s: Nat, t: Nat, K: Nat, I: Nat, L: Nat) -> Real:
    return 0 if nzA(t, K, I) == 0 or nzA(t, K, L) == 0 else sum((0 if XA(t, K, I, e) == 0 else XA(t, K, I, e) * sum(XA(t, K, L, f) * CJ(s, pat(K), e, f) for f in range(68))) for e in range(68))

def HB(s: Nat, k: Nat, w: Real, g: Nat, t: Nat, K: Nat, I: Nat, L: Nat) -> Real:
    return 0 if nzB(g, t, K, I) == 0 or nzB(g, t, K, L) == 0 else sum((0 if XB(g, t, K, I, e) == 0 else XB(g, t, K, I, e) * sum(XB(g, t, K, L, f) * VJ(s, k, w, pat(K), e, f) for f in range(16))) for e in range(16))

def HH(s: Nat, k: Nat, w: Real, I: Nat, L: Nat) -> Real:
    return (VNN - real(k) * De(s, pat(I)) - EL(s) + w * ga(s, pat(I)) if I == L else 0) + sum(sum(HA(s, t, K, I, L) for t in range(2)) + sum(HB(s, k, w, g, t, K, I, L) for g in range(2) for t in range(2)) for K in range(256))

@table(2, 8, 256)
def okk(s: Nat, k: Nat, I: Nat) -> Nat:
    return 1 if sum(bt(p, I) for p in range(8)) + k == 7 and sum(bt(p, I) * (p % 2) for p in range(8)) + s <= 3 else 0

@table(2, 8, 2, 256, 256)
def HK(s: Nat, k: Nat, z: Nat, I: Nat, L: Nat) -> Real:
    return HH(s, k, real(z), I, L) if okk(s, k, I) == 1 and okk(s, k, L) == 1 else (1 + real(z)) * DJ(I, L)

assert all(psd(256, lambda I, L: HK(s, k, 0, I, L)) and psd(256, lambda I, L: HK(s, k, 1, I, L) - HK(s, k, 0, I, L)) for s in range(2) for k in range(8))

qP = par(9)
qN = par(10)
qK = par(11)
qZ = qP * (qP + 1) // 2
qY = qN * (qN + 1) // 2
def qo(s: Nat) -> Nat: ...
def qp(s: Nat) -> Nat: ...
def qn(s: Nat) -> Nat: ...
def qd(s: Nat, i: Nat, p: Nat) -> Real: ...
def qa(z: Nat) -> Nat: ...
def qb(z: Nat) -> Nat: ...
def dA(s: Nat, k: Nat, m: Nat) -> Nat: ...
def dC(s: Nat, k: Nat) -> Real: ...
def dO(s: Nat, b: Nat) -> Nat: ...
def dB(s: Nat) -> Nat: ...
def EU(s: Nat) -> Real: ...

@table(128, 128)
def qx(p: Nat, q: Nat) -> Nat:
    return p * (p + 1) // 2 + q if q <= p else q * (q + 1) // 2 + p

assert all((qa(qx(p, q)) == p and qb(qx(p, q)) == q) or (qa(qx(p, q)) == q and qb(qx(p, q)) == p) for p in range(128) for q in range(128))
assert all(qp(s) <= 128 and qn(s) <= 128 for s in range(2))

@table(2, qN, qP)
def qS(s: Nat, i: Nat, q: Nat) -> Real:
    return sum(qd(s, i, p) * pw(qo(s) + p, qo(s) + q) for p in range(qp(s)))

@table(2, qN, qN)
def qL(s: Nat, i: Nat, j: Nat) -> Real:
    r = sum(qS(s, i, q) * qd(s, j, q) for q in range(qp(s))) - sum(qL(s, i, k) * (qL(s, j, k) if j < i else qL(s, i, k)) for k in range(j)) if i < qn(s) and j <= i else 1
    return r / qL(s, j, j) if j < i else sqrt(r)

assert all(0 < qL(s, i, i) for s in range(2) for i in range(qn(s)))

@table(2, qN, qP)
def qC(s: Nat, i: Nat, p: Nat) -> Real:
    return (qd(s, i, p) - sum(qL(s, i, k) * qC(s, k, p) for k in range(i))) / qL(s, i, i) if i < qn(s) else 0

@table(2, qN, qP)
def qH(s: Nat, i: Nat, q: Nat) -> Real:
    return sum(qC(s, i, p) * (gT(qo(s) + p, qo(s) + q) - gU(qo(s) + p, qo(s) + q)) for p in range(qp(s)))

@table(2, qN, qN)
def qh(s: Nat, i: Nat, j: Nat) -> Real:
    return sum(qH(s, i, q) * qC(s, j, q) for q in range(qp(s)))

@table(2, qZ)
def qw(s: Nat, z: Nat) -> Real:
    return pw(qo(s) + qa(z), qo(s) + qb(z))

@table(2, qZ)
def qs(s: Nat, z: Nat) -> Real:
    return ps(qo(s) + qa(z), qo(s) + qb(z))

@table(2, qZ, 3)
def qc(s: Nat, z: Nat, k: Nat) -> Real:
    return pc(qo(s) + qa(z), qo(s) + qb(z), k)

@table(2, qZ, qZ)
def qW0(s: Nat, z: Nat, y: Nat) -> Real:
    return qw(s, z) * qw(s, y) * kV(qs(s, z) + qs(s, y), (qc(s, z, 0) - qc(s, y, 0)) ** 2 + (qc(s, z, 1) - qc(s, y, 1)) ** 2 + (qc(s, z, 2) - qc(s, y, 2)) ** 2) if qa(z) < qp(s) and y <= z else 0

def qV0(s: Nat, z: Nat, y: Nat) -> Real:
    return qW0(s, z, y) if y <= z else qW0(s, y, z)

@table(2, qZ, qP, qN)
def qW1(s: Nat, z: Nat, q: Nat, i: Nat) -> Real:
    return sum(qC(s, i, p) * qV0(s, z, qx(p, q)) for p in range(qp(s))) if qa(z) < qp(s) and q < qp(s) and i < qn(s) else 0

@table(2, qZ, qY)
def qW2(s: Nat, z: Nat, y: Nat) -> Real:
    return sum(qW1(s, z, q, qa(y)) * qC(s, qb(y), q) for q in range(qp(s))) if qa(z) < qp(s) and qa(y) < qn(s) else 0

@table(2, qY, qP, qN)
def qW3(s: Nat, y: Nat, q: Nat, k: Nat) -> Real:
    return sum(qC(s, k, p) * qW2(s, qx(p, q), y) for p in range(qp(s))) if qa(y) < qn(s) and q < qp(s) and k <= qa(y) else 0

@table(2, qY, qY)
def qW4(s: Nat, y: Nat, z: Nat) -> Real:
    return sum(qW3(s, y, q, qa(z)) * qC(s, qb(z), q) for q in range(qp(s))) if qa(y) < qn(s) and qa(z) <= qa(y) else 0

def qW5(s: Nat, y: Nat, z: Nat) -> Real:
    return qW4(s, y, z) if qa(z) <= qa(y) else qW4(s, z, y)

def dK(s: Nat) -> Nat:
    return dO(s, dB(s))

def rnk(p: Nat) -> Nat:
    return p % 2 * 256 + p

assert all(dA(s, k, m) < 2 * qn(s) and dA(s, k, m) % 2 == (0 if m < 4 + s else 1) and all(rnk(dA(s, k, i)) < rnk(dA(s, k, m)) for i in range(m)) for s in range(2) for k in range(dK(s)) for m in range(7))

def sA(i: Nat, j: Nat) -> Nat:
    return j if j < i else j + 1

@table(2, qK)
def ky0(s: Nat, k: Nat) -> Nat:
    return sum(dA(s, k, m) * 256 ** m for m in range(7))

@table(2, qK, 7)
def ky1(s: Nat, k: Nat, i: Nat) -> Nat:
    return sum(dA(s, k, sA(i, m)) * 256 ** m for m in range(6))

@table(2, qK, 7, 6)
def ky2(s: Nat, k: Nat, i: Nat, j: Nat) -> Nat:
    return sum(dA(s, k, sA(i, sA(j, m))) * 256 ** m for m in range(5))

@table(2, qK, 2 * qN)
def mis(s: Nat, l: Nat, p: Nat) -> Nat:
    return prod(0 if dA(s, l, m) == p else 1 for m in range(7))

@table(8)
def sgR(i: Nat) -> Real:
    return (-1) ** i

def hZ(s: Nat, z: Nat, p: Nat, q: Nat) -> Real:
    return (qh(s, p // 2, q // 2) if p % 2 == q % 2 else 0) if z == 0 else (real(p % 2) * real(q % 2) if p - 1 == q - 1 else 0)

def gZ(s: Nat, z: Nat, p: Nat, q: Nat, r: Nat, t: Nat) -> Real:
    return (qW5(s, qx(p // 2, q // 2), qx(r // 2, t // 2)) if p % 2 == q % 2 and r % 2 == t % 2 else 0) if z == 0 else ((-2 * (real(p % 2) * real(q % 2)) if t == p - 1 else 0) if r == q - 1 else 0)

@table(2, 2)
def cZ(s: Nat, z: Nat) -> Real:
    return VNN - EU(s) if z == 0 else 0

def el1(s: Nat, z: Nat, k: Nat, l: Nat, d: Nat) -> Real:
    return sum(sum(sgR(i) * sgR(j) * hZ(s, z, dA(s, k, i), dA(s, l, j)) if ky1(s, k, i) == ky1(s, l, j) else 0 for j in range(7)) if d <= mis(s, l, dA(s, k, i)) else 0 for i in range(7))

def el2(s: Nat, z: Nat, k: Nat, l: Nat, d: Nat) -> Real:
    return sum(sum(sum(sgR(i) * sgR(j) * (sgR(a) * sgR(b) * gZ(s, z, dA(s, k, i), dA(s, l, j), dA(s, k, sA(i, a)), dA(s, l, sA(j, b)))) if ky2(s, k, i, a) == ky2(s, l, j, b) else 0 for j in range(7) for b in range(6)) if d <= mis(s, l, dA(s, k, i)) + mis(s, l, dA(s, k, sA(i, a))) else 0 for a in range(6)) if d <= mis(s, l, dA(s, k, i)) + 1 else 0 for i in range(7))

def elZ(s: Nat, z: Nat, k: Nat, l: Nat) -> Real:
    d = sum(mis(s, l, dA(s, k, m)) for m in range(7))
    return dC(s, k) * ((cZ(s, z) if ky0(s, k) == ky0(s, l) else 0) + el1(s, z, k, l, d) + el2(s, z, k, l, d) / 2) if d <= 2 else 0

@table(2, qK)
def rowZ(s: Nat, l: Nat) -> Real:
    return (2 * sum(elZ(s, 0, k, l) for k in range(l)) + elZ(s, 0, l, l)) * dC(s, l) if l < dK(s) else 0

assert all(sum(rowZ(s, l) for l in range(dK(s))) < 0 for s in range(2))
assert all(dO(s, 0) == 0 and all(dO(s, b) <= dO(s, b + 1) and sum(elZ(s, 1, dO(s, b) + k, dO(s, b) + l) * dC(s, dO(s, b) + l) for k in range(dO(s, b + 1) - dO(s, b)) for l in range(dO(s, b + 1) - dO(s, b))) <= 0 for b in range(dB(s))) for s in range(2))

assert 0.43903291 <= EL(1) - EU(0)
assert EU(1) - EL(0) <= 0.84830543
```

The certificate's arrays, by value or by size: par = [2427, 136, 754, 745, 72, 236, 1972, 23, 770, 71, 54, 14997]; gl: 2427; gx: 2427 × 3; og = [745, 1515]; qo = [2285, 2356]; nM = [170, 236]; nn = [704, 754]; hq: 2 × 204 × 745; hd: 208; nT = [1872, 1972]; gcl: 72; dl = [0.002, 3.0517578125e-05]; qp = [68, 71]; qn = [52, 54]; dB = [4015, 5805]; qa: 8256; qb: 8256; Cd: 2 × 754 × 754; Vs: 2 × 10 × 754; Aq: 2 × 2 × 236 × 236; tP: 2 × 2 × 1972; Ct: 2 × 16 × 1972; Co: 2 × 16 × 4 × 236; Rq: 2 × 2 × 4 × 236 × 236; Rs: 2 × 2 × 4 × 236; qd: 2 × 54 × 71; dA: 2 × 14997 × 7; dC: 2 × 14997; dO: 2 × 14998; na = [20, 23]; op: 2 × 2 × 8; Vq: 2 × 10 × 284635; ka = [[1e-06, 0.25], [1e-06, 0.22]]; Gq: 2 × 3 × 16 × 136 × 136; od: 2 × 132; ga: 2 × 81; th: 2 × 81; De: 2 × 81; Cq: 2 × 81 × 68 × 68; Cs: 2 × 81; Yq: 2 × 81 × 132 × 132; Ys: 2 × 81 × 132; EL = [-14.993507605445727, -14.473023488137468]; EU = [-14.912056400596963, -14.14520217682394].

## Proof

Comments that start with `-->` or `/->` are Lean's own output: what is new in the first goal and its hypotheses before the next tactic, apart from very long entries. In them, … is a subterm that hasn't changed since that goal or hypothesis was last shown.

```lean
-- Left out here: 1267 repetitive declarations (Config, unit, unitOf, …, BF).
section
noncomputable section
namespace SG
open QM Finset
section lin
variable {V : Type*} [AddCommGroup V] [Module ℝ V]
def mkS (f : V → V → ℝ) (hs : ∀ a b, f a b = f b a) (ha : ∀ a b c, f (a+b) c = f a c + f b c)
    (hm : ∀ (r:ℝ) a b, f (r•a) b = r * f a b) : BF V :=
  LinearMap.mk₂ ℝ f ha hm (fun a b c => by rw [hs, ha, hs b, hs c]) (fun r a b => by rw [hs, hm, hs]; rfl)
def lc (n : ℕ) (c : ℕ → ℝ) (b : ℕ → V) : V := ∑ i ∈ range n, c i • b i
def bf (n k : ℕ) (A : ℕ → ℕ → ℝ) (x y : ℕ → ℝ) : ℝ := ∑ i ∈ range n, ∑ j ∈ range k, x i * A i j * y j
def Sy (B : BF V) : Prop := ∀ a b, B a b = B b a
def ON (B : BF V) (n : ℕ) (b : ℕ → V) : Prop := ∀ i < n, ∀ j < n, B (b i) (b j) = if i = j then 1 else 0
variable {B : BF V} {n k : ℕ} {b b' : ℕ → V} {c d x y x' y' : ℕ → ℝ} {A A' : ℕ → ℕ → ℝ}
lemma sc {M : Type*} [AddCommMonoid M] {f g : ℕ → M} (h : ∀ i < n, f i = g i) : ∑ i ∈ range n, f i = ∑ i ∈ range n, g i :=
  sum_congr rfl fun i hi => h i (mem_range.1 hi)
lemma sle {f g : ℕ → ℝ} (h : ∀ i < n, f i ≤ g i) : ∑ i ∈ range n, f i ≤ ∑ i ∈ range n, g i :=
  sum_le_sum fun i hi => h i (mem_range.1 hi)
lemma sz {M : Type*} [AddCommMonoid M] {f : ℕ → M} (h : ∀ i < n, f i = 0) : ∑ i ∈ range n, f i = 0 :=
  sum_eq_zero fun i hi => h i (mem_range.1 hi)
lemma scut {M : Type*} [AddCommMonoid M] {f : ℕ → M} (hk : k ≤ n) (h : ∀ i < n, k ≤ i → f i = 0) : ∑ i ∈ range n, f i = ∑ i ∈ range k, f i :=
  (sum_subset (range_mono hk) fun i hi hj => h i (mem_range.1 hi) (by simpa using hj)).symm
lemma sif {M : Type*} [AddCommMonoid M] (f : ℕ → M) (hk : k ≤ n) : ∑ i ∈ range n, (if i < k then f i else 0) = ∑ i ∈ range k, f i := by
  rw [scut hk fun i _ h => if_neg (by omega)]; exact sc fun i h => if_pos h
lemma sprod {M : Type*} [AddCommMonoid M] (f : ℕ → M) (n k : ℕ) : ∑ i ∈ range (n*k), f i = ∑ i ∈ range n, ∑ j ∈ range k, f (i*k+j) := …  -- left out, as it's much like another proof
lemma dv {i j k : ℕ} (h : j < k) : (i*k+j)/k = i := by
  rw [add_comm, Nat.add_mul_div_right _ _ (by omega), Nat.div_eq_of_lt h, zero_add]
lemma md {i j k : ℕ} (h : j < k) : (i*k+j)%k = j := by
  rw [add_comm, Nat.add_mul_mod_self_right, Nat.mod_eq_of_lt h]
lemma dvlt {i : ℕ} (h : i < n*k) : i/k < n := Nat.div_lt_of_lt_mul (by rwa [mul_comm])
lemma mdlt {i : ℕ} (h : i < n*k) : i%k < k := Nat.mod_lt _ (Nat.pos_of_ne_zero fun e => by simp [e] at h)
lemma sdm {M : Type*} [AddCommMonoid M] (f : ℕ → ℕ → M) (n k : ℕ) : ∑ i ∈ range (n*k), f (i/k) (i%k) = ∑ i ∈ range n, ∑ j ∈ range k, f i j := by
  rw [sprod]; exact sc fun i _ => sc fun j h => by rw [dv h, md h]
lemma lc_l (B : BF V) (v : V) : B (lc n c b) v = ∑ i ∈ range n, c i * B (b i) v := by simp [lc]
lemma lc_r (L : V →ₗ[ℝ] ℝ) : L (lc n c b) = ∑ i ∈ range n, c i * L (b i) := by simp [lc]
lemma lc_lc (h : ∀ i < n, ∀ j < k, B (b i) (b' j) = A i j) : B (lc n c b) (lc k d b') = bf n k A c d := by
  rw [lc_l]; refine sc fun i hi => ?_
  --> i : ℕ;  hi : i < n  ⊢ c i * (B (b i)) (lc k d b') = ∑ j ∈ range k, c i * A i j * d j
  rw [lc_r, mul_sum]; /-> ⊢ ∑ i_1 ∈ range k, c i * (d i_1 * (B (b i)) (b' i_1)) = ∑ j ∈ range k, c i * A i j * d j -/ exact sc fun j hj => by rw [h i hi j hj]; /-> j : ℕ;  hj : j < k  ⊢ c i * (d j * A i j) = c i * A i j * d j -/ ring
lemma lc_comp (X : ℕ → ℕ → ℝ) : lc k c (fun a => lc n (X a) b) = lc n (fun i => ∑ a ∈ range k, c a * X a i) b := by
  simp only [lc, smul_sum, sum_smul, mul_smul]; /-> ⊢ ∑ i ∈ range k, ∑ x ∈ range n, c i • X i x • b x = ∑ x ∈ range n, ∑ x_1 ∈ range k, c x_1 • X x_1 x • b x -/ exact sum_comm
lemma ON.mono (h : ON B n b) (hk : k ≤ n) : ON B k b := fun i hi j hj => h i (by omega) j (by omega)
lemma ON.coef' (h : ON B n b) (hk : k ≤ n) {i : ℕ} (hi : i < n) : B (b i) (lc k c b) = if i < k then c i else 0 := by
  rw [lc_r, sc fun j hj => by rw [h i hi j (by omega)]]; /-> ⊢ (∑ i_1 ∈ range k, c i_1 * if i = i_1 then 1 else 0) = if i < k then c i else 0 -/ simp
lemma ON.coef (h : ON B n b) {i : ℕ} (hi : i < n) : B (b i) (lc n c b) = c i := by
  rw [h.coef' le_rfl hi, if_pos hi]
lemma ON.dot (h : ON B n b) : B (lc n c b) (lc n d b) = ∑ i ∈ range n, c i * d i := by
  rw [lc_l]; /-> ⊢ ∑ i ∈ range n, c i * (B (b i)) (lc n d b) = ∑ i ∈ range n, c i * d i -/ exact sc fun i hi => by rw [h.coef hi]
lemma bf_congr (h : ∀ i < n, ∀ j < k, A i j = A' i j) (hx : ∀ i < n, x i = x' i) (hy : ∀ i < k, y i = y' i) : bf n k A x y = bf n k A' x' y' :=
  sc fun i hi => sc fun j hj => by rw [h i hi j hj, hx i hi, hy j hj]
lemma bf_cv (hx : ∀ i < n, x i = x' i) (hy : ∀ i < k, y i = y' i) : bf n k A x y = bf n k A x' y' := bf_congr (fun _ _ _ _ => rfl) hx hy
lemma bf_cm (h : ∀ i < n, ∀ j < k, A i j = A' i j) : bf n k A x y = bf n k A' x y := bf_congr h (fun _ _ => rfl) (fun _ _ => rfl)
lemma bf_add : bf n k (fun i j => A i j + A' i j) x y = bf n k A x y + bf n k A' x y := by
  simp only [bf, mul_add, add_mul, sum_add_distrib]
lemma bf_sub : bf n k (fun i j => A i j - A' i j) x y = bf n k A x y - bf n k A' x y := by
  simp only [bf, mul_sub, sub_mul, sum_sub_distrib]
lemma bf_mul (r : ℝ) : bf n k (fun i j => r * A i j) x y = r * bf n k A x y := by
  simp only [bf, mul_sum]; exact sc fun _ _ => sc fun _ _ => by ring
lemma bf_div (r : ℝ) : bf n k (fun i j => A i j / r) x y = bf n k A x y / r := by
  simp only [div_eq_inv_mul, bf_mul]
lemma bf_sum (m : ℕ) (A : ℕ → ℕ → ℕ → ℝ) : bf n k (fun i j => ∑ a ∈ range m, A a i j) x y = ∑ a ∈ range m, bf n k (A a) x y := by
  induction m with
  | zero => simp [bf]
  | succ m ih => simp only [sum_range_succ, bf_add, ih]
lemma bf_diag : bf n n (fun i j => if i = j then d i else 0) x x = ∑ i ∈ range n, d i * x i ^ 2 :=
  sc fun i hi => by simp [hi]; ring
lemma bf_rank : bf n k (fun i j => c i * d j) x y = (∑ i ∈ range n, x i * c i) * ∑ j ∈ range k, y j * d j := by
  rw [sum_mul_sum]; exact sc fun _ _ => sc fun _ _ => by ring
lemma bf_tr : bf n k A x y = bf k n (fun i j => A j i) y x := by
  unfold bf; rw [sum_comm]; exact sc fun _ _ => sc fun _ _ => by ring
lemma bf_low (h : ∀ i < n, ∀ j < n, A i j = A j i) : bf n n A x x = ∑ i ∈ range n, x i * (A i i * x i + 2 * ∑ j ∈ range i, A i j * x j) := by
  induction n with
  --> h : ∀ i < 0, ∀ j < 0, A i j = A j i
  --> ⊢ bf 0 0 A x x = ∑ i ∈ range 0, x i * (A i i * x i + 2 * ∑ j ∈ range i, A i j * x j)
  | zero => simp [bf]
  | succ n ih =>
    --> ih : (∀ i < n, ∀ j < n, A i j = A j i) → bf n n A x x = ∑ i ∈ range n, x i * (A i i * x i + 2 * ∑ j ∈ range i, A i j * x j)
    --> h : ∀ i < n + 1, ∀ j < n + 1, A i j = A j i
    --> ⊢ bf (n + 1) (n + 1) A x x = ∑ i ∈ range (n + 1), x i * (A i i * x i + 2 * ∑ j ∈ range i, A i j * x j)
    rw [sum_range_succ, ← ih fun i hi j hj => h i (by omega) j (by omega)]
    --> ⊢ bf (n + 1) (n + 1) A x x = bf n n A x x + x n * (A n n * x n + 2 * ∑ j ∈ range n, A n j * x j)
    simp only [bf, sum_range_succ, sum_add_distrib]
    --> ⊢ ∑ x_1 ∈ range n, ∑ j ∈ range n, x x_1 * A x_1 j * x j + ∑ j ∈ range n, x n * A n j * x j + (∑ x_1 ∈ range n, x x_1 * A x_1 n * x n + x n * A n n * x n) = ∑ x_1 ∈ range n, ∑ j ∈ range n, x x_1 * A x_1 j * x j + …
    have a : ∑ i ∈ range n, x i * A i n * x n = x n * ∑ j ∈ range n, A n j * x j := by
      rw [mul_sum]; /-> ⊢ ∑ i ∈ range n, x i * A i n * x n = ∑ i ∈ range n, x n * (A n i * x i) -/ exact sc fun i hi => by rw [h i (by omega) n (by omega)]; /-> i : ℕ;  hi : i < n  ⊢ x i * A n i * x n = x n * (A n i * x i) -/ ring
    have b : ∑ i ∈ range n, x n * A n i * x i = x n * ∑ j ∈ range n, A n j * x j := by simp only [mul_sum, mul_assoc]
    linarith
lemma swin (f : ℕ → ℝ) {o : ℕ} (h : o + k ≤ n) : ∑ i ∈ range n, (if o ≤ i ∧ i < o + k then f i else 0) = ∑ i ∈ range k, f (o+i) := by
  rw [scut h fun i _ h => if_neg (by omega), sum_range_add, sz fun i h => if_neg (by omega), zero_add]
  exact sc fun i h => if_pos (by omega)
lemma bf_blk {o p k l : ℕ} (h : o + k ≤ n) (h' : p + l ≤ n) :
    bf n n (fun i j => if (o ≤ i ∧ i < o + k) ∧ (p ≤ j ∧ j < p + l) then A i j else 0) x y
    = bf k l (fun i j => A (o+i) (p+j)) (fun i => x (o+i)) (fun j => y (p+j)) := by
  unfold bf
  --> ⊢ ∑ i ∈ range n, ∑ j ∈ range n, x i * … i j * y j = ∑ i ∈ range k, ∑ j ∈ range l, (fun i => x (o + i)) i * (fun i j => A (o + i) (p + j)) i j * (fun j => y (p + j)) j
  rw [← swin (fun i => ∑ j ∈ range l, x i * A i (p+j) * y (p+j)) h]
  --> ⊢ … = ∑ i ∈ range n, if o ≤ i ∧ i < o + k then ∑ j ∈ range l, x i * A i (p + j) * y (p + j) else 0
  refine sc fun i _ => ?_
  --> i : ℕ;  x✝ : i < n
  --> ⊢ ∑ j ∈ range n, x i * (fun i j => if (o ≤ i ∧ i < o + k) ∧ p ≤ j ∧ j < p + l then A i j else 0) i j * y j = if o ≤ i ∧ i < o + k then ∑ j ∈ range l, x i * A i (p + j) * y (p + j) else 0
  rw [← swin (fun j => x i * A i j * y j) h']
  --> ⊢ … = if o ≤ i ∧ i < o + k then ∑ i_1 ∈ range n, if p ≤ i_1 ∧ i_1 < p + l then x i * A i i_1 * y i_1 else 0 else 0
  by_cases e : o ≤ i ∧ i < o + k <;> simp only [e, true_and, false_and, if_true, if_false] <;> simp
lemma psd_bf (h : Numerics.psd n A) (x : ℕ → ℝ) : 0 ≤ bf n n A x x := h x
lemma Sy.sq (s : Sy B) (p : ∀ v, 0 ≤ B v v) (u v : V) : 2 * B u v ≤ B u u + B v v := by
  have := p (u - v); simp only [map_sub, LinearMap.sub_apply] at this; /-> this : 0 ≤ (B u) u - (B v) u - ((B u) v - (B v) v) -/ linarith [s u v]

lemma gs_on (s : Sy B) {χ : ℕ → V} {L : ℕ → ℕ → ℝ} (h0 : ∀ i < n, L i i ≠ 0) (h1 : ∀ i < n, χ i = lc (i+1) (L i) b)
    (h2 : ∀ i < n, ∀ j ≤ i, B (χ i) (χ j) = ∑ k ∈ range (j+1), L i k * L j k) : ON B n b := by
  have : ∀ t, ∀ i < n, ∀ j < n, i + j = t → B (b i) (b j) = if i = j then 1 else 0 := by
    intro t
    --> t : ℕ  ⊢ ∀ i < n, ∀ j < n, i + j = t → (B (b i)) (b j) = if i = j then 1 else 0
    induction t using Nat.strong_induction_on with
    | _ t ih =>
    --> ih : ∀ m < t, ∀ i < n, ∀ j < n, i + j = m → (B (b i)) (b j) = if i = j then 1 else 0
    intro i hi j hj e
    --> i : ℕ;  hi : i < n;  j : ℕ;  hj : j < n;  e : i + j = t
    wlog w : j ≤ i generalizing i j
    --> this : ∀ i < n, ∀ j < n, i + j = t → j ≤ i → (B (b i)) (b j) = if i = j then 1 else 0;  w : ¬j ≤ i
    · rw [s, this j hj i hi (by omega) (by omega)]; /-> ⊢ (if j = i then 1 else 0) = if i = j then 1 else 0 -/ simp only [eq_comm]
    --> w : j ≤ i
    have a := h2 i hi j w
    --> a : (B (χ i)) (χ j) = ∑ k ∈ range (j + 1), L i k * L j k
    rw [h1 i hi, h1 j hj, lc_lc fun _ _ _ _ => rfl] at a
    --> a : bf (i + 1) (j + 1) (fun x x_1 => (B (b x)) (b x_1)) (L i) (L j) = ∑ k ∈ range (j + 1), L i k * L j k
    have c : bf (i+1) (j+1) (fun k l => if k = l then 1 else 0) (L i) (L j) = ∑ k ∈ range (j+1), L i k * L j k := by
      unfold bf; rw [sum_comm]; /-> ⊢ ∑ y ∈ range (j + 1), ∑ x ∈ range (i + 1), L i x * (fun k l => if k = l then 1 else 0) x y * L j y = ∑ k ∈ range (j + 1), L i k * L j k -/ exact sc fun k hk => by simp [show k ≤ i by omega]
    rw [← c, ← sub_eq_zero, ← bf_sub, bf, sum_range_succ, sum_range_succ, sz, sz] at a
    --> a : 0 + (0 + L i i * ((B (b i)) (b j) - if i = j then 1 else 0) * L j j) = 0
    · simpa [h0 i hi, h0 j hj, sub_eq_zero] using a
    --> a : 0 + (∑ x ∈ range j, L i i * ((B (b i)) (b x) - if i = x then 1 else 0) * L j x + L i i * ((B (b i)) (b j) - if i = j then 1 else 0) * L j j) = 0
    --> ⊢ ∀ i_1 < j, L i i * ((B (b i)) (b i_1) - if i = i_1 then 1 else 0) * L j i_1 = 0
    · intro l hl; rw [ih (i+l) (by omega) i hi l (by omega) rfl]; /-> l : ℕ;  hl : l < j  ⊢ L i i * ((if i = l then 1 else 0) - if i = l then 1 else 0) * L j l = 0 -/ simp
    --> a : ∑ x ∈ range i, ∑ j_1 ∈ range (j + 1), L i x * ((B (b x)) (b j_1) - if x = j_1 then 1 else 0) * L j j_1 + (∑ x ∈ range j, L i i * ((B (b i)) (b x) - if i = x then 1 else 0) * L j x + L i i * ((B (b i)) (b j) - if i = j then 1 else 0) * L j j) = 0
    --> ⊢ ∀ i_1 < i, ∑ j_1 ∈ range (j + 1), L i i_1 * ((B (b i_1)) (b j_1) - if i_1 = j_1 then 1 else 0) * L j j_1 = 0
    · intro k hk; /-> k : ℕ;  hk : k < i  ⊢ ∑ j_1 ∈ range (j + 1), L i k * ((B (b k)) (b j_1) - if k = j_1 then 1 else 0) * L j j_1 = 0 -/ exact sz fun l hl => by rw [ih (k+l) (by omega) k (by omega) l (by omega) rfl]; /-> l : ℕ;  hl : l < j + 1  ⊢ L i k * ((if k = l then 1 else 0) - if k = l then 1 else 0) * L j l = 0 -/ simp
  exact fun i hi j hj => this _ i hi j hj rfl

lemma ON.perp (h : ON B n b) {C : ℕ → ℕ → ℝ} (hC : ∀ i < n, b i = lc n (C i) b') {w : V} (hw : ∀ i < n, B (b i) w = 0) :
    ∀ p < n, B (b' p) w = 0 := by
  let X : Matrix (Fin n) (Fin n) ℝ := Matrix.of fun i p => C i p
  let Y : Matrix (Fin n) (Fin n) ℝ := Matrix.of fun p j => B (b' p) (b j)
  have e : X * Y = 1 := by
    ext i j
    --> i j : Fin n  ⊢ (X * Y) i j = 1 i j
    have := h i i.2 j j.2
    --> this : (B (b ↑i)) (b ↑j) = if ↑i = ↑j then 1 else 0
    rw [hC i i.2, lc_l, sum_range] at this
    --> this : ∑ i_1, C ↑i ↑i_1 * (B (b' ↑i_1)) (b ↑j) = if ↑i = ↑j then 1 else 0
    simpa [Matrix.mul_apply, Matrix.one_apply, X, Y, Fin.ext_iff] using this
  have z : X.mulVec (fun p => B (b' p) w) = 0 := by
    ext i; have := hw i i.2; /-> i : Fin n;  this : (B (b ↑i)) w = 0  ⊢ X.mulVec (fun p => (B (b' ↑p)) w) i = 0 i -/ rwa [hC i i.2, lc_l, sum_range] at this
  have := congrArg Y.mulVec z
  --> this : Y.mulVec (X.mulVec fun p => (B (b' ↑p)) w) = Y.mulVec 0
  rw [Matrix.mulVec_mulVec, mul_eq_one_comm.1 e, Matrix.one_mulVec, Matrix.mulVec_zero] at this
  --> this : (fun p => (B (b' ↑p)) w) = 0
  exact fun p hp => congrFun this ⟨p, hp⟩
end lin

def TFs : Submodule ℝ (Space → ℝ) where
  carrier := {f | Trial f}
  add_mem' := Trial.pi_add
  zero_mem' := Trial.zero
  smul_mem' c _ h := Trial.pi_smul h c
def TF : Type := TFs
instance : AddCommGroup TF := inferInstanceAs (AddCommGroup TFs)
instance : Module ℝ TF := inferInstanceAs (Module ℝ TFs)
def TF.f (a : TF) : Space → ℝ := Subtype.val a
def TF.mk (f : Space → ℝ) (h : Trial f) : TF := ⟨f, h⟩
@[fun_prop] lemma TF.tr (a : TF) : Trial a.f := Subtype.property a
@[fun_prop] lemma TF.ra (a : TF) : Rapid a.f := a.tr.rapid
@[fun_prop] lemma TF.co (a : TF) : Continuous a.f := a.tr.continuous
@[simp] lemma TF.mk_f (f h) : (TF.mk f h).f = f := rfl
@[ext] lemma TF.ext {a b : TF} (h : ∀ x, a.f x = b.f x) : a = b := Subtype.ext (funext h)
@[simp] lemma TF.add_f (a b : TF) : (a + b).f = fun x => a.f x + b.f x := rfl
@[simp] lemma TF.smul_f (r : ℝ) (b : TF) : (r • b).f = fun x => r * b.f x := rfl
@[simp] lemma TF.zero_f : (0 : TF).f = fun _ => 0 := rfl
@[simp] lemma TF.sum_f {ι : Type*} (s : Finset ι) (b : ι → TF) : (∑ i ∈ s, b i).f = fun x => ∑ i ∈ s, (b i).f x := by
  classical
  induction s using Finset.induction_on <;> simp [*]
def RFs : Submodule ℝ (Space × Space → ℝ) where
  carrier := {f | Rapid f}
  add_mem' := Rapid.add
  zero_mem' := Rapid.zero
  smul_mem' c _ h := Rapid.const_mul h c
def RF : Type := RFs
instance : AddCommGroup RF := inferInstanceAs (AddCommGroup RFs)
instance : Module ℝ RF := inferInstanceAs (Module ℝ RFs)
def RF.f (a : RF) : Space × Space → ℝ := Subtype.val a
def RF.mk (f : Space × Space → ℝ) (h : Rapid f) : RF := ⟨f, h⟩
@[fun_prop] lemma RF.ra (a : RF) : Rapid a.f := Subtype.property a
@[simp] lemma RF.mk_f (f h) : (RF.mk f h).f = f := rfl
@[ext] lemma RF.ext {a b : RF} (h : ∀ x, a.f x = b.f x) : a = b := Subtype.ext (funext h)
@[simp] lemma RF.add_f (a b : RF) : (a + b).f = fun x => a.f x + b.f x := rfl
@[simp] lemma RF.smul_f (r : ℝ) (b : RF) : (r • b).f = fun x => r * b.f x := rfl

def pot (v : Space → ℝ) (hv : Weight v) : BF TF := mkS (fun a b => ∫ x, v x * (a.f x * b.f x))
  (fun a b => by simp only [mul_comm])
  (fun a b c => by simp only [TF.add_f, add_mul, mul_add]; /-> ⊢ ∫ (x : Space), v x * (a.f x * c.f x) + v x * (b.f x * c.f x) = (∫ (x : Space), v x * (a.f x * c.f x)) + ∫ (x : Space), v x * (b.f x * c.f x) -/ exact integral_add (by fun_prop) (by fun_prop))
  (fun r a b => by rw [← integral_const_mul]; congr 1; ext; simp; /-> x✝ : Space  ⊢ v x✝ * (r * a.f x✝ * b.f x✝) = r * (v x✝ * (a.f x✝ * b.f x✝)) -/ ring)
lemma pot_eq (v hv a b) : pot v hv a b = ∫ x, v x * (a.f x * b.f x) := rfl
lemma pot_sy (v hv) : Sy (pot v hv) := fun a b => by simp only [pot_eq, mul_comm]
lemma pot_pos {v hv} (h : ∀ x, 0 ≤ v x) (a) : 0 ≤ pot v hv a a := integral_nonneg fun x => mul_nonneg (h x) (mul_self_nonneg _)
def ip : BF TF := pot (fun _ => 1) (by fun_prop)
lemma ip_eq (a b) : ip a b = ∫ x, a.f x * b.f x := by simp [ip, pot_eq]
lemma ip_sy : Sy ip := pot_sy _ _
lemma ip_pos (a) : 0 ≤ ip a a := pot_pos (fun _ => zero_le_one) a
def pU (c : Space) : BF TF := pot (fun x => 1 / ‖x - c‖) (by fun_prop)
def pR (c : Space) : BF TF := pot (fun x => ‖x - c‖) (by fun_prop)
def kin : BF TF := mkS (fun a b => form₁ (fun _ => 0) a.f b.f) (fun _ _ => form₁_comm)
  (fun a b c => form₁_add (by fun_prop) a.tr b.tr c.tr) (fun r _ _ => form₁_const_mul r)
lemma kin_def (a b) : kin a b = form₁ (fun _ => 0) a.f b.f := rfl
lemma kin_eq (a b) : kin a b = ∫ x, ∑ k, pd (unit k) a.f x * pd (unit k) b.f x / 2 := by simp [kin_def, form₁]
lemma kin_sy : Sy kin := fun _ _ => form₁_comm
lemma kin_pos (a) : 0 ≤ kin a a := by
  rw [kin_eq]; /-> ⊢ 0 ≤ ∫ (x : Space), ∑ k, pd (unit k) a.f x * pd (unit k) a.f x / 2 -/ exact integral_nonneg fun x => sum_nonneg fun k _ => div_nonneg (mul_self_nonneg _) two_pos.le
lemma form₁_kin (v) (hv : Weight v) (a b : TF) : form₁ v a.f b.f = kin a b + ∫ x, v x * (a.f x * b.f x) := by
  rw [kin_eq, form₁, integral_add] <;> fun_prop
lemma tang {r : ℝ} (h : 0 < r) (a b : ℝ) : 2 * (1 * (a * b)) ≤ r * (a * a) + 1 / r * (b * b) := by
  have : 0 ≤ (r * a - b)^2 / r := by positivity
  convert le_add_of_nonneg_right this using 1; field_simp; /-> ⊢ r ^ 2 * a ^ 2 + b ^ 2 = r * a * b * 2 + (r * a - b) ^ 2 -/ ring
lemma pU_dual (c : Space) (a b : TF) : 2 * ip a b ≤ pR c a a + pU c b b := by
  simp only [ip, pR, pU, pot_eq]
  --> ⊢ 2 * ∫ (x : Space), 1 * (a.f x * b.f x) ≤ (∫ (x : Space), ‖x - c‖ * (a.f x * a.f x)) + ∫ (x : Space), 1 / ‖x - c‖ * (b.f x * b.f x)
  rw [← integral_const_mul, ← integral_add (by fun_prop) (by fun_prop)]
  --> ⊢ ∫ (a_1 : Space), 2 * (1 * (a.f a_1 * b.f a_1)) ≤ ∫ (a_1 : Space), ‖a_1 - c‖ * (a.f a_1 * a.f a_1) + 1 / ‖a_1 - c‖ * (b.f a_1 * b.f a_1)
  refine integral_mono_ae (by fun_prop) (by fun_prop) ?_
  --> ⊢ (fun a_1 => 2 * (1 * (a.f a_1 * b.f a_1))) ≤ᵐ[volume] fun a_1 => …
  filter_upwards [volume.ae_ne c] with x hx using tang (norm_pos_iff.2 (sub_ne_zero.2 hx)) _ _

def w2 (v : Space × Space → ℝ) (hv : Weight v) : BF RF := mkS (fun a b => ∫ x, v x * (a.f x * b.f x))
  (fun a b => by simp only [mul_comm])
  (fun a b c => by simp only [RF.add_f, add_mul, mul_add]; /-> ⊢ ∫ (x : Space × Space), v x * (a.f x * c.f x) + v x * (b.f x * c.f x) = (∫ (x : Space × Space), v x * (a.f x * c.f x)) + ∫ (x : Space × Space), v x * (b.f x * c.f x) -/ exact integral_add (by fun_prop) (by fun_prop))
  (fun r a b => by rw [← integral_const_mul]; congr 1; ext; simp; /-> x✝ : Space × Space  ⊢ v x✝ * (r * a.f x✝ * b.f x✝) = r * (v x✝ * (a.f x✝ * b.f x✝)) -/ ring)
lemma w2_eq (v hv a b) : w2 v hv a b = ∫ x, v x * (a.f x * b.f x) := rfl
lemma w2_sy (v hv) : Sy (w2 v hv) := fun a b => by simp only [w2_eq, mul_comm]
def I2 : BF RF := w2 (fun _ => 1) (by fun_prop)
def R2 : BF RF := w2 (fun p => ‖p.1 - p.2‖) (by fun_prop)
def V2 : BF RF := w2 (fun p => 1 / ‖p.1 - p.2‖) (by fun_prop)
lemma R2_sy : Sy R2 := w2_sy _ _
lemma V2_dual (a b : RF) : 2 * I2 a b ≤ R2 a a + V2 b b := by
  simp only [I2, R2, V2, w2_eq]
  --> ⊢ 2 * ∫ (x : Space × Space), 1 * (a.f x * b.f x) ≤ (∫ (x : Space × Space), ‖x.1 - x.2‖ * (a.f x * a.f x)) + ∫ (x : Space × Space), 1 / ‖x.1 - x.2‖ * (b.f x * b.f x)
  rw [← integral_const_mul, ← integral_add (by fun_prop) (by fun_prop)]
  --> ⊢ ∫ (a_1 : Space × Space), 2 * (1 * (a.f a_1 * b.f a_1)) ≤ ∫ (a_1 : Space × Space), ‖a_1.1 - a_1.2‖ * (a.f a_1 * a.f a_1) + 1 / ‖a_1.1 - a_1.2‖ * (b.f a_1 * b.f a_1)
  refine integral_mono_ae (by fun_prop) (by fun_prop) ?_
  --> ⊢ (fun a_1 => 2 * (1 * (a.f a_1 * b.f a_1))) ≤ᵐ[volume] fun a_1 => …
  have : ∀ᵐ p : Space × Space, p.1 ≠ p.2 :=
    (Measure.ae_prod_iff_ae_ae (measurableSet_eq_fun measurable_fst measurable_snd).compl).2
      (.of_forall fun x => (volume.ae_ne x).mono fun _ h => h.symm)
  filter_upwards [this] with x hx using tang (norm_pos_iff.2 (sub_ne_zero.2 hx)) _ _
def tens : TF →ₗ[ℝ] TF →ₗ[ℝ] RF := LinearMap.mk₂ ℝ (fun a b => RF.mk _ (a.ra.tensor b.ra))
  (by intros; ext; simp; ring) (by intros; ext; simp; ring) (by intros; ext; simp; ring) (by intros; ext; simp; /-> c✝ : ℝ;  m✝ n✝ : TF;  x✝ : Space × Space  ⊢ m✝.f x✝.1 * (c✝ * n✝.f x✝.2) = c✝ * (m✝.f x✝.1 * n✝.f x✝.2) -/ ring)
@[simp] lemma tens_f (a b) : (tens a b).f = fun p => a.f p.1 * b.f p.2 := rfl
def sw : RF →ₗ[ℝ] RF where
  toFun a := RF.mk (fun p => a.f p.swap) ⟨a.ra.1.comp measurable_swap, fun n => (a.ra.2 n).imp fun C h p => by
    --> ⊢ (1 + ‖p‖) ^ n * |a.f p.swap| ≤ C
    simpa [Prod.norm_def, max_comm] using h p.swap⟩
  map_add' _ _ := rfl
  map_smul' _ _ := rfl
@[simp] lemma sw_f (a) : (sw a).f = fun p => a.f p.swap := rfl
@[simp] lemma sw_sw (a) : sw (sw a) = a := rfl
@[simp] lemma sw_tens (a b) : sw (tens a b) = tens b a := by ext; /-> x✝ : Space × Space  ⊢ (sw ((tens a) b)).f x✝ = ((tens b) a).f x✝ -/ simp [mul_comm]
lemma w2_sw {v hv} (h : ∀ p : Space × Space, v p.swap = v p) (a b) : w2 v hv (sw a) b = w2 v hv a (sw b) := by
  simp only [w2_eq]; rw [Measure.volume_eq_prod, ← integral_prod_swap]; /-> ⊢ ∫ (z : Space × Space), v z.swap * ((sw a).f z.swap * b.f z.swap) ∂volume.prod volume = ∫ (x : Space × Space), v x * (a.f x * (sw b).f x) ∂volume.prod volume -/ simp only [h, sw_f, Prod.swap_swap]
lemma I2_sw (a b) : I2 (sw a) b = I2 a (sw b) := w2_sw (fun _ => rfl) a b
lemma R2_sw (a b) : R2 (sw a) b = R2 a (sw b) := w2_sw (fun _ => norm_sub_rev _ _) a b
lemma V2_sw (a b) : V2 (sw a) b = V2 a (sw b) := w2_sw (fun _ => by simp [norm_sub_rev]) a b
lemma I2_tens (a b c d) : I2 (tens a b) (tens c d) = ip a c * ip b d := by
  rw [ip_eq, ip_eq, ← integral_prod_mul, I2, w2_eq]; congr 1; ext; simp; /-> x✝ : Space × Space  ⊢ a.f x✝.1 * b.f x✝.2 * (c.f x✝.1 * d.f x✝.2) = a.f x✝.1 * c.f x✝.1 * (b.f x✝.2 * d.f x✝.2) -/ ring
lemma V2_tens (a b c d) : V2 (tens a b) (tens c d) = ∫ x, ∫ y, (a.f x * c.f x) * (b.f y * d.f y) / ‖x - y‖ := by
  rw [V2, w2_eq, Measure.volume_eq_prod, integral_prod]
  --> ⊢ ∫ (x : Space) (y : Space), 1 / ‖(x, y).1 - (x, y).2‖ * (((tens a) b).f (x, y) * ((tens c) d).f (x, y)) = …
  · congr 1; ext; congr 1; ext; simp; /-> x✝¹ x✝ : Space  ⊢ ‖x✝¹ - x✝‖⁻¹ * (a.f x✝¹ * b.f x✝ * (c.f x✝¹ * d.f x✝)) = a.f x✝¹ * c.f x✝¹ * (b.f x✝ * d.f x✝) / ‖x✝¹ - x✝‖ -/ ring
  --> ⊢ Integrable (fun x => 1 / ‖x.1 - x.2‖ * (((tens a) b).f x * ((tens c) d).f x)) (volume.prod volume)
  · rw [← Measure.volume_eq_prod]; generalize tens a b = F; generalize tens c d = G; /-> F G : RF  ⊢ Integrable (fun x => 1 / ‖x.1 - x.2‖ * (F.f x * G.f x)) volume -/ fun_prop
end SG
end
end

-- Module Poi
section
noncomputable section
namespace SG
open QM Finset Filter Topology
open Real

lemma swap_t {g : Space → ℝ} (hg : Test g) {k : ℝ → Space → ℝ} (hk : Continuous fun p : ℝ × Space => k p.1 p.2) (μ : ℝ) :
    ∫ y, g y * ∫ t in (0:ℝ)..μ, k t y = ∫ t in (0:ℝ)..μ, ∫ y, g y * k t y := by
  rw [intervalIntegral_integral_swap]
  --> ⊢ ∫ (y : Space), g y * ∫ (t : ℝ) in 0..μ, k t y = ∫ (y : Space), ∫ (x : ℝ) in 0..μ, g y * k x y
  · simp
  --> ⊢ Integrable (Function.uncurry fun t y => g y * k t y) ((volume.restrict (Set.uIoc 0 μ)).prod volume)
  rw [Measure.restrict_prod_eq_prod_univ]
  --> ⊢ Integrable … ((volume.prod volume).restrict (Set.uIoc 0 μ ×ˢ Set.univ))
  have c : Continuous (Function.uncurry fun t y => g y * k t y) := (hg.1.continuous.comp continuous_snd).mul hk
  refine IntegrableOn.of_forall_diff_eq_zero (c.continuousOn.integrableOn_compact ((isCompact_uIcc (a := 0) (b := μ)).prod hg.2))
    (measurableSet_uIoc.prod .univ) ?_
  --> ⊢ ∀ x ∈ Set.uIoc 0 μ ×ˢ Set.univ \ Set.uIcc 0 μ ×ˢ tsupport g, Function.uncurry (fun t y => g y * k t y) x = 0
  rintro ⟨t, y⟩ ⟨h, h'⟩
  --> t : ℝ;  y : Space;  h : (t, y) ∈ Set.uIoc 0 μ ×ˢ Set.univ;  h' : (t, y) ∉ Set.uIcc 0 μ ×ˢ tsupport g
  --> ⊢ Function.uncurry (fun t y => g y * k t y) (t, y) = 0
  simp [image_eq_zero_of_notMem_tsupport fun e => h' ⟨Set.uIoc_subset_uIcc h.1, e⟩]

lemma test_lap {f : Space → ℝ} (hf : Test f) : Test (lap f) := by
  have h := fun k => (hf.pd (unit k)).pd (unit k)
  unfold lap; simp only [Fin.sum_univ_three]
  exact ⟨((h 0).1.add (h 1).1).add (h 2).1, ((h 0).2.add (h 1).2).add (h 2).2⟩
lemma nsq (x : Space) : ‖x‖^2 = x 0^2 + x 1^2 + x 2^2 := by simp [EuclideanSpace.norm_sq_eq, Fin.sum_univ_three]
lemma pd_gauss (a : ℝ) (c : Space) (k) : pd (unit k) (fun y => rexp (a * ‖y - c‖^2)) = fun y => rexp (a * ‖y - c‖^2) * (2 * a * (y k - c k)) := by
  ext y
  --> y : Space
  --> ⊢ pd (unit k) (fun y => rexp (a * ‖y - c‖ ^ 2)) y = rexp (a * ‖y - c‖ ^ 2) * (2 * a * (y.ofLp k - c.ofLp k))
  have : DifferentiableAt ℝ (fun y => ‖y - c‖^2) y := (differentiableAt_id.sub_const c).norm_sq ℝ
  rw [pd_exp (this.const_mul a), pd_const_mul, pd_norm_sq]; /-> ⊢ rexp (a * ‖y - c‖ ^ 2) * (a * (2 * (y.ofLp k - c.ofLp k))) = … -/ ring
lemma lap_gauss {f : Space → ℝ} (hf : Test f) (a : ℝ) (c : Space) :
    ∫ y, lap f y * rexp (a * ‖y - c‖^2) = ∫ y, f y * ((4 * a^2 * ‖y - c‖^2 + 6 * a) * rexp (a * ‖y - c‖^2)) := by
  have s : ContDiff ℝ 1 fun y : Space => rexp (a * ‖y - c‖^2) := (contDiff_const.mul ((contDiff_id.sub contDiff_const).norm_sq ℝ)).exp
  have i : ∀ {g h : Space → ℝ}, Test g → Continuous h → Integrable fun y => h y * g y := fun hg hh =>
    (hh.mul hg.1.continuous).integrable_of_hasCompactSupport hg.2.mul_left
  have : ∀ k, ∫ y, rexp (a * ‖y - c‖^2) * pd (unit k) (pd (unit k) f) y = ∫ y, ((4 * a^2 * (y k - c k)^2 + 2 * a) * rexp (a * ‖y - c‖^2)) * f y := by
    intro k
    --> k : Fin 3
    have l : ContDiff ℝ 1 fun y : Space => 2 * a * (y k - c k) := by fun_prop
    rw [(hf.pd _).by_parts s, pd_gauss, hf.by_parts (s.mul l), neg_neg]
    --> ⊢ ∫ (x : Space), pd (unit k) (fun x => rexp (a * ‖x - c‖ ^ 2) * (2 * a * (x.ofLp k - c.ofLp k))) x * f x = …
    congr 1; ext y
    --> y : Space  ⊢ pd (unit k) … y * f y = …
    rw [pd_mul (s.differentiable one_ne_zero y) (l.differentiable one_ne_zero y), pd_gauss, pd_const_mul, pd_sub (by fun_prop) (by fun_prop), pd_const, pd_coord]
    --> ⊢ ((fun y => rexp (a * ‖y - c‖ ^ 2) * (2 * a * (y.ofLp k - c.ofLp k))) y * (2 * a * (y.ofLp k - c.ofLp k)) + rexp (a * ‖y - c‖ ^ 2) * (2 * a * ((if k = k then 1 else 0) - 0))) * f y = …
    simp only [if_true]; /-> ⊢ (… * (2 * a * (y.ofLp k - c.ofLp k)) + rexp (a * ‖y - c‖ ^ 2) * (2 * a * (1 - 0))) * f y = … -/ ring
  have := sum_congr (s₁ := univ) rfl fun k _ => this k
  --> this : ∑ k, … = ∑ k, …
  rw [← integral_finsetSum _ fun k _ => i ((hf.pd _).pd _) s.continuous, ← integral_finsetSum _ fun k _ => i hf (by fun_prop)] at this
  --> this : ∫ (a_1 : Space), ∑ i, rexp (a * ‖a_1 - c‖ ^ 2) * pd (unit i) (pd (unit i) f) a_1 ∂volume = ∫ (a_1 : Space), ∑ i, (4 * a ^ 2 * (a_1.ofLp i - c.ofLp i) ^ 2 + 2 * a) * rexp (a * ‖a_1 - c‖ ^ 2) * f a_1 ∂volume
  refine Eq.trans ?_ (this.trans ?_) <;> congr 1 <;> ext y <;> simp only [lap, Fin.sum_univ_three, nsq, PiLp.sub_apply] <;> ring

lemma poisson {f : Space → ℝ} (hf : Test f) (c : Space) : ∫ y, lap f y * (1 / ‖y - c‖) = -4 * π * f c := …  -- left out, as it's proved elsewhere

def Dc (f g : Space → ℝ) : ℝ := (∫ p : Space × Space, f p.1 * g p.2 * (1 / ‖p.1 - p.2‖)) / (2 * π)
lemma Dc_int {f g : Space → ℝ} (hf : Rapid f) (hg : Rapid g) : Integrable fun p : Space × Space => f p.1 * g p.2 * (1 / ‖p.1 - p.2‖) := by fun_prop
lemma Dc_dual {ρ : Space → ℝ} (hρ : Rapid ρ) (b : TF) : 2 * ∫ x, ρ x * b.f x ≤ Dc ρ ρ + kin b b := by
  obtain ⟨F, hF⟩ := b.tr.exists_approximates
  --> F : ℕ → Space → ℝ;  hF : Approximates F b.f
  refine le_of_tendsto_of_tendsto' ((hF.value.integral_mul hρ.weight).const_mul 2) ((hF.tendsto_form₁ (v := fun _ => 0) hF (by fun_prop)).const_add _) fun n => ?_
  --> n : ℕ  ⊢ 2 * ∫ (x : Space), ρ x * F n x ≤ Dc ρ ρ + form₁ (fun x => 0) (F n) (F n)
  have hf := hF.test n
  --> hf : Test (F n)
  generalize F n = f at hf
  --> f : Space → ℝ;  hf : Test f  ⊢ 2 * ∫ (x : Space), ρ x * f x ≤ Dc ρ ρ + form₁ (fun x => 0) f f
  have t := coulomb_tangent_le hρ ((test_lap hf).trial.rapid.const_mul (-1/2))
  --> t : (2 * ∫ (x : Space) (y : Space), ρ x * (-1 / 2 * lap f y) / ‖x - y‖) - ∫ (x : Space) (y : Space), -1 / 2 * lap f x * (-1 / 2 * lap f y) / ‖x - y‖ ≤ ∫ (x : Space) (y : Space), ρ x * ρ y / ‖x - y‖
  have e : ∀ (a : ℝ) x, ∫ y, a * (-1/2 * lap f y) / ‖x - y‖ = 2 * π * (a * f x) := by
    intro a x
    --> a : ℝ;  x : Space
    have := congrArg (a * (-1/2) * ·) (poisson hf x)
    --> this : a * (-1 / 2) * ∫ (y : Space), lap f y * (1 / ‖y - x‖) = a * (-1 / 2) * (-4 * π * f x)
    simp only [← integral_const_mul] at this
    --> this : ∫ (a_1 : Space), a * (-1 / 2) * (lap f a_1 * (1 / ‖a_1 - x‖)) = a * (-1 / 2) * (-4 * π * f x)
    convert this using 1
    --> ⊢ … = ∫ (a_1 : Space), a * (-1 / 2) * (lap f a_1 * (1 / ‖a_1 - x‖))
    · congr 1; ext y; rw [norm_sub_rev]; /-> y : Space  ⊢ a * (-1 / 2 * lap f y) / ‖y - x‖ = a * (-1 / 2) * (lap f y * (1 / ‖y - x‖)) -/ ring
    --> ⊢ 2 * π * (a * f x) = a * (-1 / 2) * (-4 * π * f x)
    · ring
  have tr := hf.trial
  --> tr : Trial f
  have k : ∫ x, -1/2 * lap f x * f x = form₁ (fun _ => 0) f f := by
    simp only [form₁, lap, zero_mul, add_zero, mul_assoc, integral_const_mul, sum_mul]
    --> ⊢ -1 / 2 * ∫ (a : Space), ∑ i, pd (unit i) (pd (unit i) f) a * f a = ∫ (x : Space), ∑ k, pd (unit k) f x * pd (unit k) f x / 2
    rw [integral_finsetSum _ fun k _ => (((hf.pd _).pd _).trial.rapid.mul_slow tr.slow).integrable, integral_finsetSum _ fun k _ => by fun_prop, mul_sum]
    --> ⊢ ∑ i, -1 / 2 * ∫ (a : Space), pd (unit i) (pd (unit i) f) a * f a = ∑ i, ∫ (a : Space), pd (unit i) f a * pd (unit i) f a / 2
    refine sum_congr rfl fun k _ => ?_
    --> k : Fin 3;  x✝ : k ∈ univ
    --> ⊢ -1 / 2 * ∫ (a : Space), pd (unit k) (pd (unit k) f) a * f a = ∫ (a : Space), pd (unit k) f a * pd (unit k) f a / 2
    rw [integral_div, by_parts (hf.pd _).trial.tempered tr]; /-> ⊢ … = (-∫ (x : Space), pd (unit k) (pd (unit k) f) x * f x) / 2 -/ ring
  --> k : ∫ (x : Space), -1 / 2 * lap f x * f x = form₁ (fun x => 0) f f
  simp only [e] at t
  --> t : (2 * ∫ (x : Space), 2 * π * (ρ x * f x)) - ∫ (x : Space), 2 * π * (-1 / 2 * lap f x * f x) ≤ …
  rw [integral_const_mul, integral_const_mul, k] at t
  --> t : 2 * (2 * π * ∫ (a : Space), ρ a * f a) - 2 * π * form₁ (fun x => 0) f f ≤ …
  rw [Dc, Measure.volume_eq_prod, integral_prod _ (Dc_int hρ hρ), ← sub_le_iff_le_add, le_div_iff₀ (by positivity)]
  --> ⊢ ((2 * ∫ (x : Space), ρ x * f x) - form₁ (fun x => 0) f f) * (2 * π) ≤ ∫ (x : Space) (y : Space), ρ (x, y).1 * ρ (x, y).2 * (1 / ‖(x, y).1 - (x, y).2‖)
  simp only [mul_one_div]; /-> ⊢ … ≤ ∫ (x : Space) (y : Space), ρ x * ρ y / ‖x - y‖ -/ linarith
lemma Dc_comm (f g) : Dc f g = Dc g f := by
  unfold Dc; rw [Measure.volume_eq_prod, ← integral_prod_swap]; /-> ⊢ (∫ (z : Space × Space), f z.swap.1 * g z.swap.2 * (1 / ‖z.swap.1 - z.swap.2‖) ∂volume.prod volume) / (2 * π) = (∫ (p : Space × Space), g p.1 * f p.2 * (1 / ‖p.1 - p.2‖) ∂volume.prod volume) / (2 * π) -/ simp [norm_sub_rev, mul_comm]
lemma Dc_add {f g h : Space → ℝ} (hf : Rapid f) (hg : Rapid g) (hh : Rapid h) : Dc (fun x => f x + g x) h = Dc f h + Dc g h := by
  simp only [Dc, add_mul]; /-> ⊢ (∫ (p : Space × Space), f p.1 * h p.2 * (1 / ‖p.1 - p.2‖) + g p.1 * h p.2 * (1 / ‖p.1 - p.2‖)) / (2 * π) = (∫ (p : Space × Space), f p.1 * h p.2 * (1 / ‖p.1 - p.2‖)) / (2 * π) + (∫ (p : Space × Space), g p.1 * h p.2 * (1 / ‖p.1 - p.2‖)) / (2 * π) -/ rw [integral_add (Dc_int hf hh) (Dc_int hg hh), add_div]
lemma Dc_mul (r : ℝ) (f g : Space → ℝ) : Dc (fun x => r * f x) g = r * Dc f g := by
  simp only [Dc, mul_assoc, integral_const_mul, mul_div_assoc]
lemma Dc_mul2 (r s : ℝ) (f g : Space → ℝ) : Dc (fun x => r * f x) (fun x => s * g x) = r * s * Dc f g := by
  rw [Dc_mul, Dc_comm, Dc_mul, Dc_comm, mul_assoc]
def Ti : BF TF := mkS (fun a b => Dc a.f b.f) (fun _ _ => Dc_comm _ _) (fun a b c => Dc_add a.ra b.ra c.ra) (fun _ _ _ => Dc_mul _ _ _)
lemma Ti_eq (a b) : Ti a b = Dc a.f b.f := rfl
lemma Ti_sy : Sy Ti := fun _ _ => Dc_comm _ _
lemma kin_dual (a b : TF) : 2 * ip a b ≤ Ti a a + kin b b := by rw [ip_eq]; /-> ⊢ 2 * ∫ (x : Space), a.f x * b.f x ≤ (Ti a) a + (kin b) b -/ exact Dc_dual a.ra b

lemma RF.sl (F : RF) (y : Space) : Rapid fun x => F.f (x, y) :=
  ⟨F.ra.1.comp measurable_prodMk_right, fun n => (F.ra.2 n).imp fun C h x => le_trans (by gcongr; exact norm_fst_le (x, y)) (h (x, y))⟩
lemma TI_int (F G : RF) : Integrable fun y => Dc (fun x => F.f (x, y)) fun x => G.f (x, y) := by
  have r : Rapid fun p : Space × Space × Space => F.f (p.2.1, p.1) * G.f (p.2.2, p.1) := by
    refine ⟨(F.ra.1.comp (by fun_prop)).mul (G.ra.1.comp (by fun_prop)), fun n => ?_⟩
    --> n : ℕ
    --> ⊢ ∃ C, ∀ (x : Space × Space × Space), (1 + ‖x‖) ^ n * |F.f (x.2.1, x.1) * G.f (x.2.2, x.1)| ≤ C
    obtain ⟨C, hC⟩ := F.ra.2 n
    --> C : ℝ;  hC : ∀ (x : Space × Space), (1 + ‖x‖) ^ n * |F.f x| ≤ C
    obtain ⟨D, hD⟩ := G.ra.2 n
    --> D : ℝ;  hD : ∀ (x : Space × Space), (1 + ‖x‖) ^ n * |G.f x| ≤ D
    refine ⟨C * D, fun ⟨y, a, b⟩ => le_trans ?_ (mul_le_mul (hC (a, y)) (hD (b, y)) (by positivity) (le_trans (by positivity) (hC 0)))⟩
    --> x✝ : Space × Space × Space;  y a b : Space
    --> ⊢ (1 + ‖(y, a, b)‖) ^ n * |F.f ((y, a, b).2.1, (y, a, b).1) * G.f ((y, a, b).2.2, (y, a, b).1)| ≤ (1 + ‖(a, y)‖) ^ n * |F.f (a, y)| * ((1 + ‖(b, y)‖) ^ n * |G.f (b, y)|)
    rw [abs_mul, mul_mul_mul_comm, ← mul_pow]; gcongr
    --> ⊢ 1 + ‖(y, a, b)‖ ≤ (1 + ‖(a, y)‖) * (1 + ‖(b, y)‖)
    have : ‖(y, a, b)‖ ≤ ‖(a, y)‖ + ‖(b, y)‖ := by
      have := norm_nonneg y; simp only [Prod.norm_def]; /-> this : 0 ≤ ‖y‖  ⊢ max ‖y‖ (max ‖a‖ ‖b‖) ≤ max ‖a‖ ‖y‖ + max ‖b‖ ‖y‖ -/ grind
    nlinarith [mul_nonneg (norm_nonneg (a, y)) (norm_nonneg (b, y))]
  have h2 : (volume : Measure (Space × Space)).IsAddHaarMeasure := inferInstance
  have : (volume : Measure (Space × Space × Space)).IsAddHaarMeasure := Measure.prod.instIsAddHaarMeasure (volume : Measure Space) (volume : Measure (Space × Space))
  have o : Onto fun p : Space × Space × Space => p.2.1 - p.2.2 := Onto.clm ((ContinuousLinearMap.fst ℝ Space Space - ContinuousLinearMap.snd ℝ Space Space).comp (ContinuousLinearMap.snd ℝ Space (Space × Space))) fun y => ⟨(0, y, 0), by simp⟩
  have w : Weight fun p : Space × Space × Space => 1 / ‖p.2.1 - p.2.2‖ := by simpa using Weight.inv_norm o
  have i : ∀ g : Space × Space × Space → ℝ, Rapid g → Integrable fun p => g p * (1 / ‖p.2.1 - p.2.2‖) := fun g hg => by
    --> g : Space × Space × Space → ℝ;  hg : Rapid g
    --> ⊢ Integrable (fun p => g p * (1 / ‖p.2.1 - p.2.2‖)) volume
    have : ∀ v : Space × Space × Space → ℝ, Weight v → Integrable fun p => g p * v p := fun v hv => by fun_prop
    exact this _ w
  exact (i _ r).integral_prod_left.div_const _
def TI : BF RF := mkS (fun F G => ∫ y, Dc (fun x => F.f (x, y)) fun x => G.f (x, y)) (fun _ _ => by congr 1; ext; /-> x✝ : Space  ⊢ (Dc (fun x => x✝².f (x, x✝)) fun x => x✝¹.f (x, x✝)) = Dc (fun x => x✝¹.f (x, x✝)) fun x => x✝².f (x, x✝) -/ exact Dc_comm _ _)
  (fun a b c => by rw [← integral_add (TI_int _ _) (TI_int _ _)]; congr 1; ext y; /-> y : Space  ⊢ (Dc (fun x => (a + b).f (x, y)) fun x => c.f (x, y)) = (Dc (fun x => a.f (x, y)) fun x => c.f (x, y)) + Dc (fun x => b.f (x, y)) fun x => c.f (x, y) -/ exact Dc_add (a.sl y) (b.sl y) (c.sl y))
  (fun r a b => by simp only [RF.smul_f, Dc_mul, integral_const_mul])
lemma TI_eq (F G) : TI F G = ∫ y, Dc (fun x => F.f (x, y)) fun x => G.f (x, y) := rfl
lemma TI_sy : Sy TI := fun _ _ => by simp only [TI_eq]; congr 1; ext; exact Dc_comm _ _
lemma TI_tens (a b c d) : TI (tens a b) (tens c d) = Ti a c * ip b d := by
  simp only [TI_eq, tens_f, mul_comm (a.f _), mul_comm (c.f _), Dc_mul2, integral_mul_const, ip_eq, Ti_eq]; /-> ⊢ (∫ (a : Space), b.f a * d.f a) * Dc a.f c.f = Dc a.f c.f * ∫ (a : Space), b.f a * d.f a -/ exact mul_comm _ _
lemma TI_dual (F : RF) {n : ℕ} {η : ℕ → TF} (h : ON ip n η) (f : ℕ → TF) :
    2 * ∑ b ∈ range n, I2 F (tens (f b) (η b)) ≤ TI F F + ∑ b ∈ range n, kin (f b) (f b) := by
  have i : ∀ G : RF, Integrable (fun p => 1 * (F.f p * G.f p)) := fun G => by fun_prop
  have e : ∀ b y, ∫ x, 1 * (F.f (x, y) * (tens (f b) (η b)).f (x, y)) = ∫ x, F.f (x, y) * ((η b).f y * (f b).f x) := fun b y => by simp [mul_comm]
  have p := fun y => Dc_dual (F.sl y) (lc n (fun b => (η b).f y) f)
  --> p : ∀ (y : Space), 2 * ∫ (x : Space), F.f (x, y) * (lc n (fun b => (η b).f y) f).f x ≤ (Dc (fun x => F.f (x, y)) fun x => F.f (x, y)) + (kin (lc n (fun b => (η b).f y) f)) (lc n (fun b => (η b).f y) f)
  have q : ∀ y, ∫ x, F.f (x, y) * (lc n (fun b => (η b).f y) f).f x = ∑ b ∈ range n, ∫ x, 1 * (F.f (x, y) * (tens (f b) (η b)).f (x, y)) := by
    intro y; simp only [e, lc, TF.sum_f, TF.smul_f, mul_sum]
    --> y : Space
    --> ⊢ ∫ (x : Space), ∑ i ∈ range n, F.f (x, y) * ((η i).f y * (f i).f x) = ∑ x ∈ range n, ∫ (x_1 : Space), F.f (x_1, y) * ((η x).f y * (f x).f x_1)
    exact integral_finsetSum _ fun b _ => ((F.sl y).mul_slow (by fun_prop)).integrable
  simp only [q, lc_lc (B := kin) fun _ _ _ _ => rfl, bf, mul_right_comm _ (kin _ _)] at p
  --> p : ∀ (y : Space), 2 * ∑ b ∈ range n, ∫ (x : Space), 1 * (F.f (x, y) * ((tens (f b)) (η b)).f (x, y)) ≤ … + ∑ x ∈ range n, ∑ x_1 ∈ range n, (η x).f y * (η x_1).f y * (kin (f x)) (f x_1)
  have j : Integrable fun y => ∑ a ∈ range n, ∑ b ∈ range n, (η a).f y * (η b).f y * kin (f a) (f b) := by fun_prop
  have := integral_mono ((integrable_finsetSum _ fun b _ => (i _).integral_prod_right).const_mul 2) ((TI_int F F).add j) p
  --> this : ∫ (x : Space), 2 * ∑ i ∈ range n, ∫ (x_1 : Space), 1 * (F.f (x_1, x) * ((tens (f i)) (η i)).f (x_1, x)) ≤ ∫ (x : Space), ((fun y => Dc (fun x => F.f (x, y)) fun x => F.f (x, y)) + fun y => ∑ a ∈ range n, ∑ b ∈ range n, (η a).f y * (η b).f y * (kin (f a)) (f b)) x
  rw [integral_const_mul, integral_finsetSum _ fun b _ => (i _).integral_prod_right, integral_add' (TI_int F F) j, integral_finsetSum _ fun _ _ => by fun_prop] at this
  --> this : 2 * ∑ i ∈ range n, ∫ (a : Space) (x : Space), 1 * (F.f (x, a) * ((tens (f i)) (η i)).f (x, a)) ≤ (∫ (a : Space), Dc (fun x => F.f (x, a)) fun x => F.f (x, a)) + ∑ i ∈ range n, ∫ (a : Space), ∑ b ∈ range n, (η i).f a * (η b).f a * (kin (f i)) (f b)
  refine le_of_eq_of_le ?_ (this.trans_eq ?_)
  --> ⊢ … = 2 * ∑ i ∈ range n, ∫ (a : Space) (x : Space), 1 * (F.f (x, a) * ((tens (f i)) (η i)).f (x, a))
  · congr 1; /-> ⊢ ∑ b ∈ range n, (I2 F) ((tens (f b)) (η b)) = ∑ i ∈ range n, ∫ (a : Space) (x : Space), 1 * (F.f (x, a) * ((tens (f i)) (η i)).f (x, a)) -/ exact sc fun b _ => integral_prod_symm _ (i _)
  --> ⊢ (∫ (a : Space), Dc (fun x => F.f (x, a)) fun x => F.f (x, a)) + ∑ i ∈ range n, ∫ (a : Space), ∑ b ∈ range n, (η i).f a * (η b).f a * (kin (f i)) (f b) = …
  · congr 1; refine sc fun a ha => ?_
    --> a : ℕ;  ha : a < n
    --> ⊢ ∫ (a_1 : Space), ∑ b ∈ range n, (η a).f a_1 * (η b).f a_1 * (kin (f a)) (f b) = (kin (f a)) (f a)
    rw [integral_finsetSum _ fun _ _ => by fun_prop, sc fun b hb => by rw [integral_mul_const, ← ip_eq, h a ha b hb]]
    --> ⊢ ∑ i ∈ range n, (if a = i then 1 else 0) * (kin (f a)) (f i) = (kin (f a)) (f a)
    simp [ha]
end SG
end
end

-- Module Gau
section
noncomputable section
namespace SG
open QM Finset Numerics
open Real

def nd (s : ℝ) (x : Space) : ℝ := ndv s (‖x‖^2)
lemma nd_eq (s x) : nd s x = (√(π*s)^3)⁻¹ * rexp (-s⁻¹ * ‖x‖^2) := by
  unfold nd ndv; rw [div_eq_inv_mul]; congr 2; /-> ⊢ -‖x‖ ^ 2 / s = -s⁻¹ * ‖x‖ ^ 2 -/ ring
lemma nd_comm (s x y) : nd s (x - y) = nd s (y - x) := by unfold nd; rw [norm_sub_rev]
lemma nd_tr {s : ℝ} (h : 0 < s) (c) : Trial fun x => nd s (x - c) := by
  simp only [nd_eq]; /-> ⊢ Trial fun x => (√(π * s) ^ 3)⁻¹ * rexp (-s⁻¹ * ‖x - c‖ ^ 2) -/ fun_prop (disch := positivity)
lemma nd_key {s t : ℝ} (hs : 0 < s) (ht : 0 < t) (l : ℝ) (u y c : Space) :
    nd s (u - l•y) * nd t (y - c) = nd (s+l^2*t) (u - l•c) * nd (s*t/(s+l^2*t)) (y - (s+l^2*t)⁻¹•(s•c + (l*t)•u)) := by
  have h : 0 < s+l^2*t := by positivity
  unfold nd ndv
  --> ⊢ rexp (-‖u - l • y‖ ^ 2 / s) / √(π * s) ^ 3 * (rexp (-‖y - c‖ ^ 2 / t) / √(π * t) ^ 3) = rexp (-‖u - l • c‖ ^ 2 / (s + l ^ 2 * t)) / √(π * (s + l ^ 2 * t)) ^ 3 * (rexp (-‖y - …‖ ^ 2 / (s * t / (s + l ^ 2 * t))) / √(π * (s * t / (s + l ^ 2 * t))) ^ 3)
  rw [div_mul_div_comm, div_mul_div_comm, ← exp_add, ← exp_add, ← mul_pow, ← mul_pow, ← sqrt_mul (by positivity), ← sqrt_mul (by positivity)]
  --> ⊢ rexp (-‖u - l • y‖ ^ 2 / s + -‖y - c‖ ^ 2 / t) / √(π * s * (π * t)) ^ 3 = rexp (-‖u - l • c‖ ^ 2 / (s + l ^ 2 * t) + … / (s * t / (s + l ^ 2 * t))) / √(π * (s + l ^ 2 * t) * (π * (s * t / (s + l ^ 2 * t)))) ^ 3
  congr 2
  --> ⊢ -‖u - l • y‖ ^ 2 / s + -‖y - c‖ ^ 2 / t = -‖u - l • c‖ ^ 2 / (s + l ^ 2 * t) + …
  · simp only [nsq, PiLp.sub_apply, PiLp.smul_apply, PiLp.add_apply, smul_eq_mul]; field_simp; ring
  --> ⊢ √(π * s * (π * t)) = √(π * (s + l ^ 2 * t) * (π * (s * t / (s + l ^ 2 * t))))
  · congr 1; /-> ⊢ π * s * (π * t) = π * (s + l ^ 2 * t) * (π * (s * t / (s + l ^ 2 * t))) -/ field_simp
lemma nd_mul {s t : ℝ} (hs : 0 < s) (ht : 0 < t) (u y c : Space) :
    nd s (y - u) * nd t (y - c) = nd (s+t) (u - c) * nd (s*t/(s+t)) (y - (s+t)⁻¹•(s•c + t•u)) := by
  simpa [nd_comm s u] using nd_key hs ht 1 u y c

structure Ker (k : Space → ℝ) (K : ℝ → ℝ → ℝ) : Prop where
  w : Weight k
  e : ∀ s > 0, ∀ c, ∫ x, k x * nd s (x - c) = K s (‖c‖^2)

lemma nd_avg {s : ℝ} (h : 0 < s) (c : Space) : ∃ (K : Matrix (Fin 1) (Fin 1) ℝ) (u : Fin 1 → ℝ) (m : Config 1),
    K.PosDef ∧ u ≠ 0 ∧ ECG.cov K u u = s ∧ ECG.combo u m = c ∧ ∀ f : Space → ℝ, ∫ x, f x * nd s (x - c) = ECG.avg K m fun x => f (ECG.combo u x - 0) := by
  have hK : (Matrix.diagonal fun _ : Fin 1 => s).PosDef := Matrix.PosDef.diagonal fun _ => h
  --> hK : (Matrix.diagonal fun x => s).PosDef
  have h1 : ECG.cov (Matrix.diagonal fun _ : Fin 1 => s) 1 1 = s := by simp [ECG.cov]
  --> h1 : ECG.cov (Matrix.diagonal fun x => s) 1 1 = s
  have h2 : ECG.combo (1 : Fin 1 → ℝ) (fun _ => c) = c := by simp [ECG.combo]
  --> h2 : (ECG.combo 1 fun x => c) = c
  refine ⟨_, 1, fun _ => c, hK, one_ne_zero, h1, h2, fun f => ?_⟩
  --> f : Space → ℝ
  --> ⊢ ∫ (x : Space), f x * nd s (x - c) = ECG.avg (Matrix.diagonal fun x => s) (fun x => c) fun x => f (ECG.combo 1 x - 0)
  simp only [sub_zero]
  --> ⊢ ∫ (x : Space), f x * nd s (x - c) = ECG.avg (Matrix.diagonal fun x => s) (fun x => c) fun x => f (ECG.combo 1 x)
  rw [ECG.avg_comp_combo hK one_ne_zero, h1, h2, ← integral_div]
  --> ⊢ ∫ (x : Space), f x * nd s (x - c) = ∫ (a : Space), f a * rexp (-s⁻¹ * ‖a - c‖ ^ 2) / √(π * s) ^ 3
  congr 1; ext x; rw [nd_eq]; /-> x : Space  ⊢ f x * ((√(π * s) ^ 3)⁻¹ * rexp (-s⁻¹ * ‖x - c‖ ^ 2)) = f x * rexp (-s⁻¹ * ‖x - c‖ ^ 2) / √(π * s) ^ 3 -/ ring
lemma ker1 : Ker (fun _ => 1) fun _ _ => 1 := ⟨by fun_prop, fun s h c => by
  --> ⊢ ∫ (x : Space), 1 * nd s (x - c) = 1
  obtain ⟨K, u, m, hK, hu, h1, h2, e⟩ := nd_avg h c
  --> K : Matrix (Fin 1) (Fin 1) ℝ;  u : Fin 1 → ℝ;  m : Config 1;  hK : K.PosDef;  hu : u ≠ 0
  --> h1 : ECG.cov K u u = s;  h2 : ECG.combo u m = c
  --> e : ∀ (f : Space → ℝ), ∫ (x : Space), f x * nd s (x - c) = ECG.avg K m fun x => f (ECG.combo u x - 0)
  rw [e fun _ => 1, ECG.avg_const hK]⟩
lemma ker2 : Ker (fun x => ‖x‖^2) fun s d => d + 3/2*s := ⟨by fun_prop, fun s h c => by
  --> ⊢ ∫ (x : Space), ‖x‖ ^ 2 * nd s (x - c) = ‖c‖ ^ 2 + 3 / 2 * s
  obtain ⟨K, u, m, hK, hu, h1, h2, e⟩ := nd_avg h c
  --> K : Matrix (Fin 1) (Fin 1) ℝ;  u : Fin 1 → ℝ;  m : Config 1;  hK : K.PosDef;  hu : u ≠ 0
  --> h1 : ECG.cov K u u = s;  h2 : ECG.combo u m = c
  --> e : ∀ (f : Space → ℝ), ∫ (x : Space), f x * nd s (x - c) = ECG.avg K m fun x => f (ECG.combo u x - 0)
  rw [e fun x => ‖x‖^2]; simp only [← real_inner_self_eq_norm_sq]
  --> ⊢ (ECG.avg K m fun x => inner ℝ (ECG.combo u x - 0) (ECG.combo u x - 0)) = inner ℝ c c + 3 / 2 * s
  rw [ECG.avg_inner hK, h1, h2, sub_zero]⟩
lemma kV_eq {s : ℝ} (h : 0 < s) (d : ℝ) : kV s d = 2/√(π*s) * boys 0 (d/s) := by
  unfold kV; split_ifs with hd; /-> hd : d < 1e-18  ⊢ 2 / √(π * s) * boys 0 (d / s) = 2 / √(π * s) * boys 0 (d / s) -/ rfl
  --> hd : ¬d < 1e-18  ⊢ erf √(d / s) / √d = 2 / √(π * s) * boys 0 (d / s)
  have hd : 0 < d := lt_of_lt_of_le (by norm_num) (not_lt.1 hd)
  have := (softCoulomb_eq_erf (√s)⁻¹ (r := √d) (by positivity)).symm.trans (softCoulomb_eq_boys _ _)
  --> this : erf ((√s)⁻¹ * √d) / √d = 2 * (√s)⁻¹ / √π * boys 0 ((√s)⁻¹ ^ 2 * √d ^ 2)
  rw [sqrt_div hd.le, div_eq_inv_mul √d, this, inv_pow, sq_sqrt h.le, sq_sqrt hd.le, inv_mul_eq_div, sqrt_mul pi_pos.le]; /-> ⊢ 2 * (√s)⁻¹ / √π * boys 0 (d / s) = 2 / (√π * √s) * boys 0 (d / s) -/ ring
lemma kerV : Ker (fun x => 1/‖x‖) kV := ⟨by fun_prop, fun s h c => by
  --> ⊢ ∫ (x : Space), 1 / ‖x‖ * nd s (x - c) = kV s (‖c‖ ^ 2)
  obtain ⟨K, u, m, hK, hu, h1, h2, e⟩ := nd_avg h c
  --> K : Matrix (Fin 1) (Fin 1) ℝ;  u : Fin 1 → ℝ;  m : Config 1;  hK : K.PosDef;  hu : u ≠ 0
  --> h1 : ECG.cov K u u = s;  h2 : ECG.combo u m = c
  --> e : ∀ (f : Space → ℝ), ∫ (x : Space), f x * nd s (x - c) = ECG.avg K m fun x => f (ECG.combo u x - 0)
  rw [e fun x => 1/‖x‖, ECG.avg_inv hK hu, h1, h2, sub_zero, kV_eq h]; /-> ⊢ qm_avg_inv s (‖c‖ ^ 2) = 2 / √(π * s) * boys 0 (‖c‖ ^ 2 / s) -/ rfl⟩
lemma kerR : Ker (fun x => ‖x‖) kR := ⟨by fun_prop, fun s h c => by
  --> ⊢ ∫ (x : Space), ‖x‖ * nd s (x - c) = kR s (‖c‖ ^ 2)
  obtain ⟨K, u, m, hK, hu, h1, h2, e⟩ := nd_avg h c
  --> K : Matrix (Fin 1) (Fin 1) ℝ;  u : Fin 1 → ℝ;  m : Config 1;  hK : K.PosDef;  hu : u ≠ 0
  --> h1 : ECG.cov K u u = s;  h2 : ECG.combo u m = c
  --> e : ∀ (f : Space → ℝ), ∫ (x : Space), f x * nd s (x - c) = ECG.avg K m fun x => f (ECG.combo u x - 0)
  have := ECG.avg_sq_div_norm hK hu m u 0 0
  --> this : (ECG.avg K m fun x => ‖ECG.combo u x - 0‖ ^ 2 / ‖ECG.combo u x - 0‖) = qm_avg_sq_div (ECG.cov K u u) (ECG.cov K u u) (ECG.cov K u u) (‖ECG.combo u m - 0‖ ^ 2) (inner ℝ (ECG.combo u m - 0) (ECG.combo u m - 0)) (‖ECG.combo u m - 0‖ ^ 2)
  simp only [sq, mul_self_div_self] at this
  --> this : (ECG.avg K m fun x => ‖ECG.combo u x - 0‖) = qm_avg_sq_div (ECG.cov K u u) (ECG.cov K u u) (ECG.cov K u u) (‖ECG.combo u m - 0‖ * ‖ECG.combo u m - 0‖) … (‖ECG.combo u m - 0‖ * ‖ECG.combo u m - 0‖)
  rw [e fun x => ‖x‖, this, h1, h2, sub_zero, real_inner_self_eq_norm_sq, ← sq, kR, kV_eq h, qm_avg_sq_div]
  --> ⊢ 2 / √(π * s) * ((‖c‖ ^ 2 + 3 / 2 * s) * boys 0 (‖c‖ ^ 2 / s) - s / s * (2 * ‖c‖ ^ 2 + 3 / 2 * s) * boys 1 (‖c‖ ^ 2 / s) + (s / s) ^ 2 * ‖c‖ ^ 2 * boys 2 (‖c‖ ^ 2 / s)) = (‖c‖ ^ 2 + s / 2) * (2 / √(π * s) * boys 0 (‖c‖ ^ 2 / s)) + s / √(π * s) * rexp (-‖c‖ ^ 2 / s)
  obtain ⟨x, hx⟩ : ∃ x, ‖c‖^2 = x * s := ⟨‖c‖^2/s, by field_simp⟩
  rw [hx, neg_div, mul_div_cancel_right₀ _ h.ne', div_self h.ne']
  --> ⊢ 2 / √(π * s) * ((x * s + 3 / 2 * s) * boys 0 x - 1 * (2 * (x * s) + 3 / 2 * s) * boys 1 x + 1 ^ 2 * (x * s) * boys 2 x) = (x * s + s / 2) * (2 / √(π * s) * boys 0 x) + s / √(π * s) * rexp (-x)
  have a := boys_succ 0 x; have b := boys_succ 1 x
  --> a : (2 * ↑0 + 1) * boys 0 x = 2 * x * boys (0 + 1) x + rexp (-x)
  --> b : (2 * ↑1 + 1) * boys 1 x = 2 * x * boys (1 + 1) x + rexp (-x)
  norm_num at a b
  --> a : boys 0 x = 2 * x * boys 1 x + rexp (-x);  b : 3 * boys 1 x = 2 * x * boys 2 x + rexp (-x)
  linear_combination (2*s/√(π*s)) * a - (s/√(π*s)) * b⟩
lemma nd_int {s : ℝ} (h : 0 < s) (c) : ∫ x, nd s (x - c) = 1 := by simpa using ker1.e s h c

lemma wi2 {v g : Space × Space → ℝ} (a : Weight v) (b : Rapid g) : Integrable fun p => v p * g p := by fun_prop
lemma wi1 {v g : Space → ℝ} (a : Weight v) (b : Rapid g) : Integrable fun p => v p * g p := by fun_prop
section
variable {k : Space → ℝ} {K : ℝ → ℝ → ℝ}
lemma slow_g {c : ℝ} (h : 0 ≤ c) {E : Type} [NormedAddCommGroup E] [NormedSpace ℝ E] [MeasurableSpace E] [BorelSpace E] {A : E → Space} (hA : Continuous A) : Slow fun x => rexp (-c*‖A x‖^2) :=
  Slow.of_bounded (by fun_prop) 1 fun x => by rw [abs_exp, exp_le_one_iff]; /-> ⊢ -c * ‖A x‖ ^ 2 ≤ 0 -/ nlinarith [sq_nonneg ‖A x‖]
lemma Ker.damp (h : Ker k K) {c : ℝ} (hc : 0 ≤ c) : Ker (fun x => k x * rexp (-c*‖x‖^2)) fun s d => kI c s d * K (s/(1+c*s)) (d/(1+c*s)^2) := by
  refine ⟨by have := h.w; have := slow_g hc (A := fun x : Space => x) continuous_id; fun_prop, fun s hs a => ?_⟩
  --> s : ℝ;  hs : s > 0;  a : Space
  --> ⊢ ∫ (x : Space), k x * rexp (-c * ‖x‖ ^ 2) * nd s (x - a) = kI c s (‖a‖ ^ 2) * K (s / (1 + c * s)) (‖a‖ ^ 2 / (1 + c * s) ^ 2)
  have p : 0 < 1+c*s := by positivity
  have e : ‖a‖^2/(1+c*s)^2 = ‖(1+c*s)⁻¹•a‖^2 := by simp only [nsq, PiLp.smul_apply, smul_eq_mul]; /-> ⊢ (a.ofLp 0 ^ 2 + a.ofLp 1 ^ 2 + a.ofLp 2 ^ 2) / (1 + c * s) ^ 2 = ((1 + c * s)⁻¹ * a.ofLp 0) ^ 2 + ((1 + c * s)⁻¹ * a.ofLp 1) ^ 2 + ((1 + c * s)⁻¹ * a.ofLp 2) ^ 2 -/ field_simp
  rw [e, ← h.e _ (by positivity), ← integral_const_mul]
  --> ⊢ … = ∫ (a_1 : Space), kI c s (‖a‖ ^ 2) * (k a_1 * nd (s / (1 + c * s)) (a_1 - (1 + c * s)⁻¹ • a))
  congr 1; ext x; rw [mul_left_comm, mul_assoc]; congr 1
  --> x : Space
  --> ⊢ rexp (-c * ‖x‖ ^ 2) * nd s (x - a) = kI c s (‖a‖ ^ 2) * nd (s / (1 + c * s)) (x - (1 + c * s)⁻¹ • a)
  unfold nd ndv kI
  --> ⊢ rexp (-c * ‖x‖ ^ 2) * (rexp (-‖x - a‖ ^ 2 / s) / √(π * s) ^ 3) = rexp (-c * ‖a‖ ^ 2 / (1 + c * s)) / √(1 + c * s) ^ 3 * (rexp (-‖x - (1 + c * s)⁻¹ • a‖ ^ 2 / (s / (1 + c * s))) / √(π * (s / (1 + c * s))) ^ 3)
  rw [div_mul_div_comm, ← mul_div_assoc, ← exp_add, ← exp_add, ← mul_pow, ← sqrt_mul p.le]
  --> ⊢ rexp (-c * ‖x‖ ^ 2 + -‖x - a‖ ^ 2 / s) / √(π * s) ^ 3 = rexp (-c * ‖a‖ ^ 2 / (1 + c * s) + -‖x - (1 + c * s)⁻¹ • a‖ ^ 2 / (s / (1 + c * s))) / √((1 + c * s) * (π * (s / (1 + c * s)))) ^ 3
  congr 2
  --> ⊢ -c * ‖x‖ ^ 2 + -‖x - a‖ ^ 2 / s = -c * ‖a‖ ^ 2 / (1 + c * s) + …
  · simp only [nsq, PiLp.sub_apply, PiLp.smul_apply, smul_eq_mul]; field_simp; /-> ⊢ (-(c * (x.ofLp 0 ^ 2 + x.ofLp 1 ^ 2 + x.ofLp 2 ^ 2) * s) + -((x.ofLp 0 - a.ofLp 0) ^ 2 + (x.ofLp 1 - a.ofLp 1) ^ 2 + (x.ofLp 2 - a.ofLp 2) ^ 2)) * (1 + c * s) = -(c * s * (a.ofLp 0 ^ 2 + a.ofLp 1 ^ 2 + a.ofLp 2 ^ 2)) + -((x.ofLp 0 * (1 + c * s) - a.ofLp 0) ^ 2 + (x.ofLp 1 * (1 + c * s) - a.ofLp 1) ^ 2 + (x.ofLp 2 * (1 + c * s) - a.ofLp 2) ^ 2) -/ ring
  --> ⊢ √(π * s) = √((1 + c * s) * (π * (s / (1 + c * s))))
  · congr 1; /-> ⊢ π * s = (1 + c * s) * (π * (s / (1 + c * s))) -/ field_simp
lemma Ker.conv (h : Ker k K) {s t : ℝ} (hs : 0 < s) (ht : 0 < t) (l : ℝ) (u c : Space) :
    ∫ y, K s (‖u + l•y‖^2) * nd t (y - c) = K (s+l^2*t) (‖u + l•c‖^2) := by
  simp only [← h.e s hs, ← h.e (s+l^2*t) (by positivity), ← integral_mul_const]
  --> ⊢ ∫ (y : Space) (a : Space), k a * nd s (a - (u + l • y)) * nd t (y - c) = ∫ (x : Space), k x * nd (s + l ^ 2 * t) (x - (u + l • c))
  rw [← integral_integral_swap]
  --> ⊢ ∫ (x : Space) (y : Space), k x * nd s (x - (u + l • y)) * nd t (y - c) = …
  · congr 1; ext x
    --> x : Space
    --> ⊢ ∫ (y : Space), k x * nd s (x - (u + l • y)) * nd t (y - c) = k x * nd (s + l ^ 2 * t) (x - (u + l • c))
    simp only [mul_assoc, ← sub_sub, nd_key hs ht, integral_const_mul]
    --> ⊢ k x * (nd (s + l ^ 2 * t) (x - u - l • c) * ∫ (a : Space), nd (s * t / (s + l ^ 2 * t)) (a - (s + l ^ 2 * t)⁻¹ • (s • c + (l * t) • (x - u)))) = k x * nd (s + l ^ 2 * t) (x - u - l • c)
    rw [nd_int (by positivity), mul_one]
  --> ⊢ Integrable (Function.uncurry fun a y => k a * nd s (a - (u + l • y)) * nd t (y - c)) (volume.prod volume)
  · let B : Space × Space →L[ℝ] Space × Space := (ContinuousLinearMap.fst ℝ Space Space + l • ContinuousLinearMap.snd ℝ Space Space).prod (ContinuousLinearMap.snd ℝ Space Space)
    have p : Proper fun p : Space × Space => (p.1 - l•p.2, p.2) := .of_leftInverse (by fun_prop) B.lipschitz (by simp [B])
    have r := ((nd_tr hs u).rapid.tensor (nd_tr ht c).rapid).comp p
    --> r : Rapid fun x => nd s ((x.1 - l • x.2, x.2).1 - u) * nd t ((x.1 - l • x.2, x.2).2 - c)
    have w : Weight fun p : Space × Space => k p.1 := h.w.comp (by fun_prop)
    refine (wi2 w r).congr (.of_forall fun p => ?_)
    --> p : Space × Space
    --> ⊢ (fun p => k p.1 * (nd s ((p.1 - l • p.2, p.2).1 - u) * nd t ((p.1 - l • p.2, p.2).2 - c))) p = Function.uncurry (fun a y => …) p
    simp only [Function.uncurry, sub_sub, add_comm u, mul_assoc]
lemma Ker.at (h : Ker k K) {s : ℝ} (hs : 0 < s) (c y : Space) : ∫ x, k (x - y) * nd s (x - c) = K s (‖c - y‖^2) := by
  rw [← h.e s hs, ← integral_add_right_eq_self _ y]; congr 1; ext x; /-> x : Space  ⊢ k (x + y - y) * nd s (x + y - c) = k x * nd s (x - (c - y)) -/ congr 2 <;> abel
lemma Ker.at2 (h : Ker k K) {s t : ℝ} (hs : 0 < s) (ht : 0 < t) (a b : Space) :
    ∫ p : Space × Space, k (p.1 - p.2) * (nd s (p.1 - a) * nd t (p.2 - b)) = K (s+t) (‖a - b‖^2) := by
  have w : Weight fun p : Space × Space => k (p.1 - p.2) := h.w.comp (by fun_prop)
  refine (integral_prod_symm _ (wi2 w ((nd_tr hs a).rapid.tensor (nd_tr ht b).rapid))).trans ?_
  --> ⊢ ∫ (y : Space) (x : Space), k ((x, y).1 - (x, y).2) * (nd s ((x, y).1 - a) * nd t ((x, y).2 - b)) = K (s + t) (‖a - b‖ ^ 2)
  simp only [← mul_assoc, integral_mul_const, h.at hs]
  --> ⊢ ∫ (y : Space), K s (‖a - y‖ ^ 2) * nd t (y - b) = K (s + t) (‖a - b‖ ^ 2)
  simpa [← sub_eq_add_neg] using h.conv hs ht (-1) a b

end
def pt (c : ℕ → ℝ) : Space := WithLp.toLp 2 fun k : Fin 3 => c k
@[simp] lemma pt_ap (c k) : pt c k = c k := rfl
def d2 (a b : ℕ → ℝ) : ℝ := (a 0 - b 0)^2 + (a 1 - b 1)^2 + (a 2 - b 2)^2
lemma d2_eq (a b) : ‖pt a - pt b‖^2 = d2 a b := by rw [nsq]; rfl
structure Gs where
  w : ℝ
  s : ℝ
  c : ℕ → ℝ
  pos : 0 < s
def Gs.K (F : ℝ → ℝ → ℝ) (g h : Gs) : ℝ := g.w * h.w * F (g.s+h.s) (d2 g.c h.c)
namespace Gs
variable (g h a b : Gs)
def t : TF := TF.mk (fun x => g.w * nd g.s (x - pt g.c)) ((nd_tr g.pos _).const_mul _)
lemma t_f (x) : g.t.f x = g.w * nd g.s (x - pt g.c) := rfl
def mul : Gs := ⟨Gs.K ndv g h, g.s*h.s/(g.s+h.s), fun k => (g.s * h.c k + h.s * g.c k)/(g.s+h.s), by have := g.pos; have := h.pos; /-> this✝ : 0 < g.s;  this : 0 < h.s  ⊢ 0 < g.s * h.s / (g.s + h.s) -/ positivity⟩
lemma mul_f (x) : g.t.f x * h.t.f x = (g.mul h).t.f x := by
  have e : pt (g.mul h).c = (g.s+h.s)⁻¹•(g.s•pt h.c + h.s•pt g.c) := by ext k; simp [mul]; /-> k : Fin 3  ⊢ (g.s * h.c ↑k + h.s * g.c ↑k) / (g.s + h.s) = (g.s + h.s)⁻¹ * (g.s * h.c ↑k) + (g.s + h.s)⁻¹ * (h.s * g.c ↑k) -/ ring
  rw [t_f, t_f, t_f, mul_mul_mul_comm, nd_mul g.pos h.pos, e, ← mul_assoc]; congr 1; rw [nd, d2_eq]; /-> ⊢ g.w * h.w * ndv (g.s + h.s) (d2 g.c h.c) = (g.mul h).w -/ rfl
end Gs
variable {k : Space → ℝ} {K : ℝ → ℝ → ℝ}
lemma Ker.one (H : Ker k K) (g : Gs) (c) : ∫ x, k (x - pt c) * g.t.f x = g.w * K g.s (d2 g.c c) := by
  simp only [Gs.t_f, mul_left_comm _ g.w, integral_const_mul, H.at g.pos, d2_eq]
lemma Ker.two (H : Ker k K) (g h : Gs) : ∫ p : Space × Space, k (p.1 - p.2) * (g.t.f p.1 * h.t.f p.2) = g.K K h := by
  rw [Gs.K, ← d2_eq, ← H.at2 g.pos h.pos, ← integral_const_mul]; congr 1; ext p; simp only [Gs.t_f]; /-> p : Space × Space  ⊢ k (p.1 - p.2) * (g.w * nd g.s (p.1 - pt g.c) * (h.w * nd h.s (p.2 - pt h.c))) = g.w * h.w * (k (p.1 - p.2) * (nd g.s (p.1 - pt g.c) * nd h.s (p.2 - pt h.c))) -/ ring
variable (g h a b : Gs)
lemma ip_g : ip g.t h.t = (g.mul h).w := by simpa [ip_eq, Gs.mul_f] using ker1.one (g.mul h) 0
lemma pU_g (c) : pU (pt c) g.t h.t = (g.mul h).w * kV (g.mul h).s (d2 (g.mul h).c c) := by
  simp only [pU, pot_eq, Gs.mul_f]; /-> ⊢ ∫ (x : Space), 1 / ‖x - pt c‖ * (g.mul h).t.f x = (g.mul h).w * kV (g.mul h).s (d2 (g.mul h).c c) -/ exact kerV.one _ _
lemma pR_g (c) : pR (pt c) g.t h.t = (g.mul h).w * kR (g.mul h).s (d2 (g.mul h).c c) := by
  simp only [pR, pot_eq, Gs.mul_f]; /-> ⊢ ∫ (x : Space), ‖x - pt c‖ * (g.mul h).t.f x = (g.mul h).w * kR (g.mul h).s (d2 (g.mul h).c c) -/ exact kerR.one _ _
lemma Ti_g : Ti g.t h.t = g.K kV h / (2*π) := by
  rw [Ti_eq, Dc, ← kerV.two]; /-> ⊢ (∫ (p : Space × Space), g.t.f p.1 * h.t.f p.2 * (1 / ‖p.1 - p.2‖)) / (2 * π) = (∫ (p : Space × Space), 1 / ‖p.1 - p.2‖ * (g.t.f p.1 * h.t.f p.2)) / (2 * π) -/ simp only [mul_comm]
lemma pd_g (k) : pd (unit k) g.t.f = fun x => g.t.f x * (-2/g.s * (x k - g.c k)) := by
  have : g.t.f = fun x => (g.w * (√(π*g.s)^3)⁻¹) * rexp (-g.s⁻¹ * ‖x - pt g.c‖^2) := by ext x; /-> x : Space  ⊢ g.t.f x = g.w * (√(π * g.s) ^ 3)⁻¹ * rexp (-g.s⁻¹ * ‖x - pt g.c‖ ^ 2) -/ rw [Gs.t_f, nd_eq, mul_assoc]
  rw [this]; ext x; rw [pd_const_mul, pd_gauss]; simp only [pt_ap]; /-> x : Space  ⊢ g.w * (√(π * g.s) ^ 3)⁻¹ * (rexp (-g.s⁻¹ * ‖x - pt g.c‖ ^ 2) * (2 * -g.s⁻¹ * (x.ofLp k - g.c ↑k))) = g.w * (√(π * g.s) ^ 3)⁻¹ * rexp (-g.s⁻¹ * ‖x - pt g.c‖ ^ 2) * (-2 / g.s * (x.ofLp k - g.c ↑k)) -/ ring
lemma kin_g : kin g.t h.t = (3/(g.s+h.s) - 2*d2 g.c h.c/(g.s+h.s)^2) * (g.mul h).w := by
  have s := g.pos; have t := h.pos
  --> s : 0 < g.s;  t : 0 < h.s
  have i (c) : Integrable fun x => ‖x - pt c‖^2 * (g.mul h).t.f x := wi1 (by fun_prop) (TF.ra _)
  have : kin g.t h.t = (∫ x, ‖x - pt g.c‖^2 * (g.mul h).t.f x + ‖x - pt h.c‖^2 * (g.mul h).t.f x - d2 g.c h.c * (1 * (g.mul h).t.f x)) / (g.s*h.s) := by
    rw [kin_eq, ← integral_div]; congr 1; ext x
    --> x : Space
    --> ⊢ ∑ k, pd (unit k) g.t.f x * pd (unit k) h.t.f x / 2 = (… - d2 g.c h.c * (1 * (g.mul h).t.f x)) / (g.s * h.s)
    simp only [pd_g, ← Gs.mul_f, nsq, Fin.sum_univ_three, d2]; simp; field_simp; /-> ⊢ g.t.f x * 2 * h.t.f x * ((x.ofLp 0 - g.c 0) * (x.ofLp 0 - h.c 0) + (x.ofLp 1 - g.c 1) * (x.ofLp 1 - h.c 1) + (x.ofLp 2 - g.c 2) * (x.ofLp 2 - h.c 2)) = g.t.f x * h.t.f x * ((x.ofLp 0 - g.c 0) ^ 2 + (x.ofLp 1 - g.c 1) ^ 2 + (x.ofLp 2 - g.c 2) ^ 2 + ((x.ofLp 0 - h.c 0) ^ 2 + (x.ofLp 1 - h.c 1) ^ 2 + (x.ofLp 2 - h.c 2) ^ 2) - ((g.c 0 - h.c 0) ^ 2 + (g.c 1 - h.c 1) ^ 2 + (g.c 2 - h.c 2) ^ 2)) -/ ring
  rw [this, integral_sub (by exact (i _).add (i _)) (((TF.ra _).integrable.const_mul _).const_mul _), integral_add (i _) (i _), integral_const_mul, ker2.one, ker2.one, ker1.one _ 0]
  --> ⊢ ((g.mul h).w * (d2 (g.mul h).c g.c + 3 / 2 * (g.mul h).s) + (g.mul h).w * (d2 (g.mul h).c h.c + 3 / 2 * (g.mul h).s) - d2 g.c h.c * ((g.mul h).w * 1)) / (g.s * h.s) = …
  generalize (g.mul h).w = w
  --> w : ℝ  ⊢ (w * … + w * … - d2 g.c h.c * (w * 1)) / (g.s * h.s) = … * w
  simp only [Gs.mul, d2]; field_simp; ring

def gem (c : ℝ) (hc : 0 ≤ c) : RF := RF.mk (fun p => g.t.f p.1 * h.t.f p.2 * rexp (-c*‖p.1 - p.2‖^2))
  ((g.t.ra.tensor h.t.ra).mul_slow (slow_g hc (by fun_prop)))
lemma gem_0 : gem g h 0 le_rfl = tens g.t h.t := by ext; /-> x✝ : Space × Space  ⊢ (gem g h 0 ⋯).f x✝ = ((tens g.t) h.t).f x✝ -/ simp [gem]
lemma sw_gem (c hc) : sw (gem g h c hc) = gem h g c hc := by ext p; /-> p : Space × Space  ⊢ (sw (gem g h c hc)).f p = (gem h g c hc).f p -/ simp [gem, norm_sub_rev p.1, mul_comm]
lemma Ker.tens (H : Ker k K) (w) : w2 (fun p => k (p.1 - p.2)) w (tens g.t h.t) (tens a.t b.t) = (g.mul a).K K (h.mul b) := by
  rw [← H.two, w2_eq]; congr 1; ext p; simp only [tens_f, ← Gs.mul_f]; /-> p : Space × Space  ⊢ k (p.1 - p.2) * (g.t.f p.1 * h.t.f p.2 * (a.t.f p.1 * b.t.f p.2)) = k (p.1 - p.2) * (g.t.f p.1 * a.t.f p.1 * (h.t.f p.2 * b.t.f p.2)) -/ ring
lemma Ker.gem (H : Ker k K) (w c hc e he) : w2 (fun p => k (p.1 - p.2)) w (gem g h c hc) (gem a b e he) =
    (g.mul a).K (fun s d => kI (c+e) s d * K (s/(1+(c+e)*s)) (d/(1+(c+e)*s)^2)) (h.mul b) := by
  rw [← (H.damp (add_nonneg hc he)).two, w2_eq]; congr 1; ext p; simp only [SG.gem, RF.mk_f, ← Gs.mul_f, neg_add, add_mul, exp_add]; /-> p : Space × Space  ⊢ k (p.1 - p.2) * (g.t.f p.1 * h.t.f p.2 * rexp (-c * ‖p.1 - p.2‖ ^ 2) * (a.t.f p.1 * b.t.f p.2 * rexp (-e * ‖p.1 - p.2‖ ^ 2))) = k (p.1 - p.2) * (rexp (-c * ‖p.1 - p.2‖ ^ 2) * rexp (-e * ‖p.1 - p.2‖ ^ 2)) * (g.t.f p.1 * a.t.f p.1 * (h.t.f p.2 * b.t.f p.2)) -/ ring
lemma R2_g : R2 (tens g.t h.t) (tens a.t b.t) = (g.mul a).K kR (h.mul b) := kerR.tens ..
lemma V2_g : V2 (tens g.t h.t) (tens a.t b.t) = (g.mul a).K kV (h.mul b) := kerV.tens ..
lemma R2_gem (c hc e he) : R2 (gem g h c hc) (gem a b e he) = (g.mul a).K (kRc (c+e)) (h.mul b) := kerR.gem ..

def Gs.sm (c : ℝ) (hc : 0 < c) : Gs := ⟨g.w * √(π*(1/c))^3, 1/c + g.s, g.c, by have := g.pos; /-> this : 0 < g.s  ⊢ 0 < 1 / c + g.s -/ positivity⟩
lemma g_slice {c : ℝ} (hc : 0 < c) (x y) : g.t.f x * rexp (-c*‖x - y‖^2) =
    (g.sm c hc).t.f y * nd (g.s/(1+c*g.s)) (x - ((1/(1+c*g.s))•pt g.c + (1 - 1/(1+c*g.s))•y)) := by
  have s := g.pos
  --> s : 0 < g.s
  have := nd_mul (s := 1/c) (by positivity) g.pos y x (pt g.c)
  --> this : nd (1 / c) (x - y) * nd g.s (x - pt g.c) = nd (1 / c + g.s) (y - pt g.c) * nd (1 / c * g.s / (1 / c + g.s)) (x - (1 / c + g.s)⁻¹ • ((1 / c) • pt g.c + g.s • y))
  rw [show 1/c*g.s/(1/c+g.s) = g.s/(1+c*g.s) by field_simp,
    show (1/c+g.s)⁻¹•((1/c)•pt g.c + g.s•y) = (1/(1+c*g.s))•pt g.c + (1 - 1/(1+c*g.s))•y by match_scalars <;> field_simp <;> ring] at this
  --> this : … = nd (1 / c + g.s) (y - pt g.c) * nd (g.s / (1 + c * g.s)) (x - ((1 / (1 + c * g.s)) • pt g.c + (1 - 1 / (1 + c * g.s)) • y))
  simp only [Gs.t_f, Gs.sm]; rw [mul_assoc (g.w * _) (nd _ _), ← this, nd_eq (1/c), one_div, inv_inv]
  --> ⊢ g.w * nd g.s (x - pt g.c) * rexp (-c * ‖x - y‖ ^ 2) = g.w * √(π * c⁻¹) ^ 3 * ((√(π * c⁻¹) ^ 3)⁻¹ * rexp (-c * ‖x - y‖ ^ 2) * nd g.s (x - pt g.c))
  have : 0 < √(π*c⁻¹) := by positivity
  generalize √(π*c⁻¹) = r at *; generalize rexp _ = e; /-> r : ℝ;  this : 0 < r;  e : ℝ  ⊢ g.w * nd g.s (x - pt g.c) * e = g.w * r ^ 3 * ((r ^ 3)⁻¹ * e * nd g.s (x - pt g.c)) -/ field_simp
lemma I2_gem {c : ℝ} (hc : 0 < c) (f : TF) : I2 (gem g h c hc.le) (tens a.t f) = ip (h.mul ((g.mul a).sm c hc)).t f := by
  rw [I2, w2_eq, ip_eq]
  --> ⊢ ∫ (x : Space × Space), 1 * ((gem g h c ⋯).f x * ((tens a.t) f).f x) = ∫ (x : Space), (h.mul ((g.mul a).sm c hc)).t.f x * f.f x
  refine (integral_prod_symm _ (Rapid.integrable (by fun_prop))).trans ?_
  --> ⊢ ∫ (y : Space) (x : Space), 1 * ((gem g h c ⋯).f (x, y) * ((tens a.t) f).f (x, y)) = …
  congr 1; ext y
  --> y : Space  ⊢ ∫ (x : Space), … = (h.mul ((g.mul a).sm c hc)).t.f y * f.f y
  have s := (g.mul a).pos
  --> s : 0 < (g.mul a).s
  rw [← mul_one (_ * f.f y)]
  --> ⊢ ∫ (x : Space), 1 * ((gem g h c ⋯).f (x, y) * ((tens a.t) f).f (x, y)) = (h.mul ((g.mul a).sm c hc)).t.f y * f.f y * 1
  conv_rhs => rw [← nd_int (s := (g.mul a).s/(1+c*(g.mul a).s)) (by positivity) ((1/(1+c*(g.mul a).s))•pt (g.mul a).c + (1 - 1/(1+c*(g.mul a).s))•y), ← integral_const_mul]
  --> ⊢ … = ∫ (a_1 : Space), … * nd ((g.mul a).s / (1 + c * (g.mul a).s)) (a_1 - ((1 / (1 + c * (g.mul a).s)) • pt (g.mul a).c + (1 - 1 / (1 + c * (g.mul a).s)) • y))
  congr 1; ext x
  --> x : Space  ⊢ … = … * nd … (x - …)
  have := g_slice (g.mul a) hc x y
  --> this : (g.mul a).t.f x * rexp (-c * ‖x - y‖ ^ 2) = ((g.mul a).sm c hc).t.f y * nd ((g.mul a).s / (1 + c * (g.mul a).s)) (x - ((1 / (1 + c * (g.mul a).s)) • pt (g.mul a).c + (1 - 1 / (1 + c * (g.mul a).s)) • y))
  rw [← Gs.mul_f] at this ⊢
  --> this : g.t.f x * a.t.f x * rexp (-c * ‖x - y‖ ^ 2) = …
  --> ⊢ … = h.t.f y * ((g.mul a).sm c hc).t.f y * f.f y * …
  simp only [gem, RF.mk_f, tens_f]; /-> ⊢ 1 * (g.t.f x * h.t.f y * rexp (-c * ‖x - y‖ ^ 2) * (a.t.f x * f.f y)) = … -/ linear_combination h.t.f y * f.f y * this

/-- `F (x, y) = W y * N (x - β y)` -/
def Sl (F : RF) (W : Gs) (s : ℝ) (c : ℕ → ℝ) (r : ℝ) : Prop := 0 < s ∧ ∀ x y, F.f (x, y) = W.t.f y * nd s (x - (r•pt c + (1-r)•y))
lemma sl_gem {c : ℝ} (hc : 0 < c) : Sl (gem g h c hc.le) (h.mul (g.sm c hc)) (g.s/(1+c*g.s)) g.c (1/(1+c*g.s)) :=
  ⟨by have := g.pos; positivity, fun x y => by
    --> ⊢ (gem g h c ⋯).f (x, y) = (h.mul (g.sm c hc)).t.f y * nd (g.s / (1 + c * g.s)) (x - ((1 / (1 + c * g.s)) • pt g.c + (1 - 1 / (1 + c * g.s)) • y))
    rw [← Gs.mul_f]; simp only [gem, RF.mk_f]; /-> ⊢ g.t.f x * h.t.f y * rexp (-c * ‖x - y‖ ^ 2) = h.t.f y * (g.sm c hc).t.f y * … -/ linear_combination h.t.f y * g_slice g hc x y⟩
lemma sl_tens : Sl (tens g.t h.t) ⟨g.w*h.w, h.s, h.c, h.pos⟩ g.s g.c 1 := ⟨g.pos, fun x y => by simp [Gs.t_f]; /-> ⊢ g.w * nd g.s (x - pt g.c) * (h.w * nd h.s (y - pt h.c)) = g.w * h.w * nd h.s (y - pt h.c) * nd g.s (x - pt g.c) -/ ring⟩
lemma Sl.TI {F G : RF} {g h : Gs} {s t r q : ℝ} {a b : ℕ → ℝ} (H : Sl F g s a r) (H' : Sl G h t b q) :
    TI F G = (g.mul h).w * kV (s+t+(q-r)^2*(g.mul h).s) (∑ k ∈ range 3, (r * a k - q * b k + (q-r)*(g.mul h).c k)^2) / (2*π) := by
  have e : ∑ k ∈ range 3, (r * a k - q * b k + (q-r)*(g.mul h).c k)^2 = ‖r•pt a - q•pt b + (q-r)•pt (g.mul h).c‖^2 := by
    rw [nsq]; /-> ⊢ … = (r • pt a - q • pt b + (q - r) • pt (g.mul h).c).ofLp 0 ^ 2 + (r • pt a - q • pt b + (q - r) • pt (g.mul h).c).ofLp 1 ^ 2 + (r • pt a - q • pt b + (q - r) • pt (g.mul h).c).ofLp 2 ^ 2 -/ simp [sum_range_succ]
  rw [e, ← kerV.conv (add_pos H.1 H'.1) (g.mul h).pos, ← integral_const_mul, ← integral_div, TI_eq]
  --> ⊢ (∫ (y : Space), Dc (fun x => F.f (x, y)) fun x => G.f (x, y)) = ∫ (a_1 : Space), (g.mul h).w * (kV (s + t) (‖r • pt a - q • pt b + (q - r) • a_1‖ ^ 2) * nd (g.mul h).s (a_1 - pt (g.mul h).c)) / (2 * π)
  congr 1; ext y
  --> y : Space
  --> ⊢ (Dc (fun x => F.f (x, y)) fun x => G.f (x, y)) = (g.mul h).w * (kV (s + t) (‖r • pt a - q • pt b + (q - r) • y‖ ^ 2) * nd (g.mul h).s (y - pt (g.mul h).c)) / (2 * π)
  simp only [H.2, H'.2, Dc_mul2, Gs.mul_f]
  --> ⊢ ((g.mul h).t.f y * Dc (fun x => nd s (x - (r • pt a + (1 - r) • y))) fun x => nd t (x - (q • pt b + (1 - q) • y))) = …
  rw [Dc]; simp only [mul_comm _ (1/‖_‖)]
  --> ⊢ (g.mul h).t.f y * ((∫ (p : Space × Space), 1 / ‖p.1 - p.2‖ * (nd s (p.1 - (r • pt a + (1 - r) • y)) * nd t (p.2 - (q • pt b + (1 - q) • y)))) / (2 * π)) = …
  rw [kerV.at2 H.1 H'.1, Gs.t_f, show r•pt a + (1-r)•y - (q•pt b + (1-q)•y) = r•pt a - q•pt b + (q-r)•y by module]; /-> ⊢ (g.mul h).w * nd (g.mul h).s (y - pt (g.mul h).c) * (… / (2 * π)) = (g.mul h).w * (kV (s + t) (‖r • pt a - q • pt b + (q - r) • y‖ ^ 2) * nd (g.mul h).s (y - pt (g.mul h).c)) / (2 * π) -/ ring
end SG
end
end

-- Module Bas
def Bas.Facts : Prop :=
  (∀ «s» : ℕ, «s» < (2 : ℕ) → (((Numerics.«na» «s») ≤ Numerics.«Mg») ∧ (((4 : ℕ) ≤ Numerics.«Mg») ∧ ((Numerics.«Mg» ≤ (Numerics.«nM» «s»)) ∧ ((Numerics.«nM» «s») ≤ (Numerics.«nn» «s»)))))) ∧
  (∀ «s» : ℕ, «s» < (2 : ℕ) → (∀ «i» : ℕ, «i» < (Numerics.«nn» «s») → ((0 : ℝ) < (Numerics.«LL» «s» «i» «i»)))) ∧
  True
section
noncomputable section
namespace SG
open QM Finset Numerics
open Real

lemma lc2 {V : Type} [AddCommGroup V] [Module ℝ V] (B : BF V) (n k c d) (b b' : ℕ → V) :
    B (lc n c b) (lc k d b') = ∑ q ∈ range k, (∑ p ∈ range n, c p * B (b p) (b' q)) * d q := by
  rw [lc_r]; /-> ⊢ ∑ i ∈ range k, d i * (B (lc n c b)) (b' i) = ∑ q ∈ range k, (∑ p ∈ range n, c p * (B (b p)) (b' q)) * d q -/ exact sc fun _ _ => by rw [lc_l, mul_comm]
lemma lc_cg {V : Type} [AddCommGroup V] [Module ℝ V] {n c d} {b b' : ℕ → V} (h : ∀ i < n, c i = d i) (h' : ∀ i < n, b i = b' i) : lc n c b = lc n d b' :=
  sc fun i hi => by rw [h i hi, h' i hi]
lemma lc_if {V : Type} [AddCommGroup V] [Module ℝ V] {n k c} {b : ℕ → V} (h : k ≤ n) : lc k c b = lc n (fun i => if i < k then c i else 0) b := by
  simp only [lc, ite_smul, zero_smul, sif _ h]
def GG (i : ℕ) : Gs := ⟨gw i, gs i, gx i, exp_pos _⟩
def UU : BF TF := ∑ a ∈ range 4, zn a • pU (pt (rn a))
lemma UU_eq (f g) : UU f g = ∑ a ∈ range 4, zn a * pU (pt (rn a)) f g := by simp [UU]
lemma UU_sy : Sy UU := fun f g => by simp only [UU_eq, pU, pot_sy _ _ f g]
def hh : BF TF := kin - UU
lemma hh_eq (f g) : hh f g = kin f g - UU f g := rfl
lemma zn_pos (a) : 0 < zn a := by unfold zn; /-> ⊢ 0 < ↑(if a = 0 then 3 else 2) -/ positivity
lemma nuc_eq : nuclei = nucleiOf 4 zn rn := by
  simp [nuclei, nucleiOf, List.range_succ, zn, rn, sel3] <;> norm_num
lemma VNN_eq : nuclearRepulsion nuclei = VNN := by rw [nuc_eq, nuclearRepulsion_nucleiOf]; /-> ⊢ ∑ a ∈ range 4, ∑ b ∈ range a, zn a * zn b / √(∑ k ∈ range 3, (rn a k - rn b k) ^ 2) = VNN -/ rfl
lemma hh_form (a b : TF) : form₁ (fun y => -(nuclei.map fun n => n.1 / ‖y - n.2‖).sum) a.f b.f = hh a b := by
  have e (c : ℕ → ℝ) : !₂[c 0, c 1, c 2] = pt c := by ext k; /-> k : Fin 3  ⊢ !₂[c 0, c 1, c 2].ofLp k = (pt c).ofLp k -/ fin_cases k <;> rfl
  simp only [nuc_eq, sum_nucleiOf, e]
  --> ⊢ form₁ (fun y => -∑ x ∈ range 4, zn x / ‖y - pt (rn x)‖) a.f b.f = (hh a) b
  rw [form₁_kin _ (by fun_prop), hh_eq, UU_eq, sub_eq_add_neg]
  --> ⊢ (kin a) b + ∫ (x : Space), (-∑ x_1 ∈ range 4, zn x_1 / ‖x - pt (rn x_1)‖) * (a.f x * b.f x) = (kin a) b + -∑ a_1 ∈ range 4, zn a_1 * ((pU (pt (rn a_1))) a) b
  simp only [neg_mul, integral_neg, sum_mul, pU, pot_eq, ← integral_const_mul]
  --> ⊢ (kin a) b + -∫ (a_1 : Space), ∑ i ∈ range 4, zn i / ‖a_1 - pt (rn i)‖ * (a.f a_1 * b.f a_1) = (kin a) b + -∑ a_1 ∈ range 4, ∫ (a_2 : Space), zn a_1 * (1 / ‖a_2 - pt (rn a_1)‖ * (a.f a_2 * b.f a_2))
  rw [integral_finset_sum _ fun i _ => wi1 (by fun_prop) (a.ra.mul_slow b.ra.slow)]
  --> ⊢ (kin a) b + -∑ i ∈ range 4, ∫ (a_1 : Space), … = …
  congr 3; ext i; congr 1; ext x; /-> i : ℕ;  x : Space  ⊢ zn i / ‖x - pt (rn i)‖ * (a.f x * b.f x) = zn i * (1 / ‖x - pt (rn i)‖ * (a.f x * b.f x)) -/ ring
def FF (e : ℕ) : BF TF := if e < 4 then (1/zn e) • pR (pt (rn e)) else if e = 4 then Ti else if e = 5 then kin else UU
lemma FF_sy (e) : Sy (FF e) := by
  unfold FF; split_ifs
  --> h✝ : e < 4  ⊢ Sy ((1 / zn e) • pR (pt (rn e)))
  exacts [fun f g => by simp [pR, pot_sy _ _ f g], Ti_sy, kin_sy, UU_sy]
lemma ip_G (i j) : ip (GG i).t (GG j).t = pw i j := ip_g _ _
lemma kin_G (i j) : kin (GG i).t (GG j).t = gT i j := kin_g _ _
lemma UU_G (i j) : UU (GG i).t (GG j).t = gU i j := by
  rw [UU_eq, gU, mul_sum]; /-> ⊢ ∑ a ∈ range 4, zn a * ((pU (pt (rn a))) (GG i).t) (GG j).t = ∑ i_1 ∈ range 4, pw i j * (zn i_1 * kV (ps i j) (pn i j i_1)) -/ exact sc fun _ _ => by rw [pU_g, mul_left_comm]; /-> x✝ : x✝¹ < 4  ⊢ ((GG i).mul (GG j)).w * (zn x✝¹ * kV ((GG i).mul (GG j)).s (d2 ((GG i).mul (GG j)).c (rn x✝¹))) = pw i j * (zn x✝¹ * kV (ps i j) (pn i j x✝¹)) -/ rfl
lemma FF_G (e i j) : FF e (GG i).t (GG j).t = gF e i j := by
  unfold FF gF; split_ifs
  --> h✝ : e < 4
  --> ⊢ (((1 / zn e) • pR (pt (rn e))) (GG i).t) (GG j).t = 1 / zn e * (pw i j * kR (ps i j) (pn i j e))
  exacts [congrArg (1/zn e * ·) (pR_g _ _ _), Ti_g _ _, kin_G _ _, UU_G _ _]
lemma sum7a (f : ℕ → ℝ) (n) : ∑ a ∈ range n, ∑ b ∈ range 7, f (a*7+b) = ∑ k ∈ range (n*7), f k := by
  induction n with
  | zero => simp
  | succ n h => rw [sum_range_succ, h, add_mul, one_mul, sum_range_add]
lemma sum7b (f : ℕ → ℝ) (j n) : ∑ a ∈ range n, ∑ b ∈ range (min 7 (j-a*7)), f (a*7+b) = ∑ k ∈ range (min (n*7) j), f k := by
  induction n with
  --> ⊢ ∑ a ∈ range 0, ∑ b ∈ range (min 7 (j - a * 7)), f (a * 7 + b) = ∑ k ∈ range (min (0 * 7) j), f k
  | zero => simp
  | succ n h =>
    --> h : ∑ a ∈ range n, ∑ b ∈ range (min 7 (j - a * 7)), f (a * 7 + b) = ∑ k ∈ range (min (n * 7) j), f k
    --> ⊢ ∑ a ∈ range (n + 1), ∑ b ∈ range (min 7 (j - a * 7)), f (a * 7 + b) = ∑ k ∈ range (min ((n + 1) * 7) j), f k
    rw [sum_range_succ, h, show min ((n+1)*7) j = min (n*7) j + min 7 (j-n*7) by omega, sum_range_add]
    --> ⊢ ∑ k ∈ range (min (n * 7) j), f k + ∑ b ∈ range (min 7 (j - n * 7)), f (n * 7 + b) = ∑ x ∈ range (min (n * 7) j), f x + ∑ x ∈ range (min 7 (j - n * 7)), f (min (n * 7) j + x)
    congr 1; /-> ⊢ ∑ b ∈ range (min 7 (j - n * 7)), f (n * 7 + b) = ∑ x ∈ range (min 7 (j - n * 7)), f (min (n * 7) j + x) -/ exact sc fun b hb => by congr 1; /-> b : ℕ;  hb : b < min 7 (j - n * 7)  ⊢ n * 7 + b = min (n * 7) j + b -/ omega
lemma sum7 (f : ℕ → ℝ) (j) : ∑ a ∈ range (j/343+1), ∑ b ∈ range 7, ∑ c ∈ range 7, ∑ d ∈ range (min 7 (j-((a*7+b)*7+c)*7)), f (((a*7+b)*7+c)*7+d) = ∑ k ∈ range j, f k := by
  rw [sum7a (fun x => ∑ c ∈ range 7, ∑ d ∈ range (min 7 (j-(x*7+c)*7)), f ((x*7+c)*7+d)), sum7a (fun x => ∑ d ∈ range (min 7 (j-x*7)), f (x*7+d)), sum7b]
  --> ⊢ ∑ k ∈ range (min ((j / 343 + 1) * 7 * 7 * 7) j), f k = ∑ k ∈ range j, f k
  congr 2; /-> ⊢ min ((j / 343 + 1) * 7 * 7 * 7) j = j -/ omega
def PG (s p : ℕ) : TF := (GG (og s + p)).t
def et (s i : ℕ) : TF := lc (rl s i) (CC s i) (PG s)
variable (H : Bas.Facts) {s : ℕ} (hs : s < 2)
include H hs
lemma rl_mono {i j} (h : j ≤ i) : rl s j ≤ rl s i := by have := H.1 s hs; unfold rl; /-> this : na s ≤ Mg ∧ 4 ≤ Mg ∧ Mg ≤ nM s ∧ nM s ≤ nn s  ⊢ (if j < 4 then na s else if j < Mg then Mg else j + 1) ≤ if i < 4 then na s else if i < Mg then Mg else i + 1 -/ grind
lemma rl_le {i n} (h : i < n) (g : Mg ≤ n) : rl s i ≤ n := by have := H.1 s hs; unfold rl; /-> this : na s ≤ Mg ∧ 4 ≤ Mg ∧ Mg ≤ nM s ∧ nM s ≤ nn s  ⊢ (if i < 4 then na s else if i < Mg then Mg else i + 1) ≤ n -/ grind
lemma et_on : ON ip (nn s) (et s) := by
  have p := H.2.1 s hs
  --> p : ∀ i < nn s, 0 < LL s i i
  refine gs_on ip_sy (χ := fun i => lc (rl s i) (Cd s i) (PG s)) (L := LL s) (fun i h => (p i h).ne') (fun i hi => ?_) fun i hi j hj => ?_
  --> i : ℕ;  hi : i < nn s  ⊢ lc (rl s i) (Cd s i) (PG s) = lc (i + 1) (LL s i) (et s)
  · rw [lc_cg (c := LL s i) (b := et s) (fun _ _ => rfl) fun k hk => lc_if (rl_mono H hs (Nat.le_of_lt_succ hk)), lc_comp]
    --> ⊢ lc (rl s i) (Cd s i) (PG s) = lc (rl s i) (fun i_1 => ∑ a ∈ range i.succ, LL s i a * if i_1 < rl s a then CC s a i_1 else 0) (PG s)
    refine lc_cg (fun q hq => ?_) fun _ _ => rfl
    --> q : ℕ;  hq : q < rl s i
    --> ⊢ Cd s i q = ∑ a ∈ range i.succ, LL s i a * if q < rl s a then CC s a q else 0
    rw [sum_range_succ, if_pos hq, CC, CT, if_pos ⟨hi, hq⟩, mul_div_cancel₀ _ (p i hi).ne', sum7 fun k => if q < rl s k then LL s i k * CT s q k else 0]; /-> ⊢ Cd s i q = (∑ x ∈ range i, LL s i x * if q < rl s x then CC s x q else 0) + (Cd s i q - ∑ k ∈ range i, if q < rl s k then LL s i k * CT s q k else 0) -/ simp [CC]
  --> i : ℕ;  hi : i < nn s;  j : ℕ;  hj : j ≤ i
  --> ⊢ (ip (lc (rl s i) (Cd s i) (PG s))) (lc (rl s j) (Cd s j) (PG s)) = ∑ k ∈ range (j + 1), LL s i k * LL s j k
  · have e : ip (lc (rl s i) (Cd s i) (PG s)) (lc (rl s j) (Cd s j) (PG s)) = S2 s i j := by
      rw [lc2, S2, if_pos ⟨hi, hj⟩]; refine sc fun q hq => ?_
      --> q : ℕ;  hq : q < rl s j
      --> ⊢ (∑ p ∈ range (rl s i), Cd s i p * (ip (PG s p)) (PG s q)) * Cd s j q = S1 s i q * Cd s j q
      rw [S1, if_pos ⟨hi, hq.trans_le (rl_mono H hs hj)⟩]; /-> ⊢ … = (∑ p ∈ range (rl s i), Cd s i p * S0 s q p) * Cd s j q -/ simp only [PG, ip_G, S0]
    have l := LL.eq_1 s i j
    rw [sum7 fun k => LL s i k * if j < i then LL s j k else LL s i k] at l
    --> l : LL s i j = if j < i then (if i < nn s ∧ j ≤ i then S2 s i j - ∑ k ∈ range j, LL s i k * if j < i then LL s j k else LL s i k else 1) / LL s j j else √(if i < nn s ∧ j ≤ i then S2 s i j - ∑ k ∈ range j, LL s i k * if j < i then LL s j k else LL s i k else 1)
    simp only [hi, hj, and_self, if_true, dite_true] at l
    --> l : LL s i j = if j < i then (S2 s i j - …) / LL s j j else √(S2 s i j - …)
    rw [e, sum_range_succ]
    --> ⊢ S2 s i j = ∑ x ∈ range j, LL s i x * LL s j x + LL s i j * LL s j j
    split_ifs at l with h
    --> h : j < i;  l : LL s i j = (S2 s i j - ∑ x ∈ range j, LL s i x * LL s j x) / LL s j j
    · rw [l, div_mul_cancel₀ _ (p j (by omega)).ne']; /-> ⊢ S2 s i j = ∑ x ∈ range j, LL s i x * LL s j x + (S2 s i j - ∑ x ∈ range j, LL s i x * LL s j x) -/ ring
    --> h : ¬j < i;  l : LL s i j = √(S2 s i j - ∑ x ∈ range j, LL s i x * LL s i x)
    · obtain rfl : j = i := by omega
      --> ⊢ S2 s j j = ∑ x ∈ range j, LL s j x * LL s j x + LL s j j * LL s j j
      rw [l, mul_self_sqrt (sqrt_pos.1 (l ▸ p j hi)).le]; /-> ⊢ S2 s j j = ∑ x ∈ range j, LL s j x * LL s j x + (S2 s j j - ∑ x ∈ range j, LL s j x * LL s j x) -/ ring
lemma FM_eq (e) {i j} (hi : i < nn s) (hj : j < nn s) : FM s e i j = FF e (et s i) (et s j) := by
  have {i j} (hi : i < nn s) (hj : j ≤ i) : F2 s e i j = FF e (et s i) (et s j) := by
    rw [et, et, lc2, F2, if_pos ⟨hi, hj⟩]; refine sc fun q hq => ?_
    --> q : ℕ;  hq : q < rl s j
    --> ⊢ F1 s e i q * CC s j q = (∑ p ∈ range (rl s i), CC s i p * ((FF e) (PG s p)) (PG s q)) * CC s j q
    rw [F1, if_pos ⟨hi, hq.trans_le (rl_mono H hs hj)⟩]; /-> ⊢ (∑ p ∈ range (rl s i), CC s i p * F0 s e q p) * CC s j q = … -/ simp only [PG, FF_G, F0]
  unfold FM; split_ifs with h
  --> h : j ≤ i  ⊢ F2 s e i j = ((FF e) (et s i)) (et s j)
  · exact this hi h
  --> h : ¬j ≤ i  ⊢ F2 s e j i = ((FF e) (et s i)) (et s j)
  · rw [this hj (by omega), FF_sy]
end SG
end
end

-- Module Mat
section
noncomputable section
namespace SG
open QM Finset Numerics
open Real
variable {V : Type} [AddCommGroup V] [Module ℝ V] {B : BF V} {n k l m : ℕ} {x y : ℕ → ℝ} {A A' C : ℕ → ℕ → ℝ} {b v : ℕ → V}

def bB (n k : ℕ) (A : ℕ → ℕ → ℝ) : BF (ℕ → ℝ) := LinearMap.mk₂ ℝ (bf n k A) (by simp [bf, add_mul, sum_add_distrib]) (by simp [bf, mul_sum, mul_assoc])
  (by simp [bf, mul_add, sum_add_distrib]) (by simp [bf, mul_sum, mul_left_comm])
lemma bB_eq : bB n k A x y = bf n k A x y := rfl
lemma lc_ap (X : ℕ → ℕ → ℝ) : lc n x X = fun i => ∑ p ∈ range n, x p * X p i := by ext; /-> ⊢ lc n x X x✝ = ∑ p ∈ range n, x p * X p x✝ -/ simp [lc]
lemma bf_sy (h : ∀ i j, A i j = A j i) : bf n k A x y = bf k n A y x := by rw [bf_tr]; /-> ⊢ bf k n (fun i j => A j i) y x = bf k n A y x -/ simp only [h]
lemma bf_row : bf n k A x y = ∑ i ∈ range n, x i * ∑ j ∈ range k, y j * A i j := by
  simp only [bf, mul_sum]; exact sc fun _ _ => sc fun _ _ => by ring
lemma bf_cut (h : l ≤ n) (g : m ≤ k) : bf n k (fun i j => if i < l ∧ j < m then A i j else 0) x y = bf l m A x y := by
  rw [bf, scut h fun i _ h => by simp [h.not_gt]]
  --> ⊢ ∑ i ∈ range l, ∑ j ∈ range k, (x i * if i < l ∧ j < m then A i j else 0) * y j = bf l m A x y
  exact sc fun i hi => by simp only [hi, true_and, mul_ite, ite_mul, mul_zero, zero_mul, sif _ g]
lemma bf_tw (h : ∀ i < n, ∀ j < n, A i j = A j i) : bf n n (fun i j => if j ≤ i then tw i j * A i j else 0) x x = bf n n A x x := by
  refine mul_left_cancel₀ two_ne_zero ?_
  --> ⊢ 2 * bf n n (fun i j => if j ≤ i then tw i j * A i j else 0) x x = 2 * bf n n A x x
  rw [two_mul]; nth_rw 1 [bf_tr]; rw [← bf_add, ← bf_mul]
  --> ⊢ bf n n (fun i j => (if i ≤ j then tw j i * A j i else 0) + if j ≤ i then tw i j * A i j else 0) x x = bf n n (fun i j => 2 * A i j) x x
  exact bf_cm fun i hi j hj => by have := h i hi j hj; unfold tw; push_cast; /-> i : ℕ;  hi : i < n;  j : ℕ;  hj : j < n;  this : A i j = A j i  ⊢ ((if i ≤ j then (if j = i then 1 else 2) * A j i else 0) + if j ≤ i then (if i = j then 1 else 2) * A i j else 0) = 2 * A i j -/ grind
lemma bf_gr : bf n m (fun i j => ∑ a ∈ range k, A i a * C j a) x y = ∑ a ∈ range k, (∑ i ∈ range n, x i * A i a) * ∑ i ∈ range m, y i * C i a := by
  simp only [bf_sum, bf_rank]
lemma bf_gram : bf n n (fun i j => if j ≤ i then tw i j * ∑ a ∈ range k, A i a * A j a else 0) x x = ∑ a ∈ range k, (∑ i ∈ range n, x i * A i a)^2 := by
  rw [bf_tw fun _ _ _ _ => by simp only [mul_comm], bf_gr]; /-> ⊢ ∑ a ∈ range k, (∑ i ∈ range n, x i * A i a) * ∑ i ∈ range n, x i * A i a = … -/ simp only [sq]
def sy (A : ℕ → ℕ → ℝ) (i j : ℕ) : ℝ := if j ≤ i then A i j else A j i
lemma sy_sy (A i j) : sy A i j = sy A j i := by unfold sy; grind
lemma sy_eq (C : ℕ → ℕ → ℝ) (s : ∀ i j, C i j = C j i) (h : ∀ i < n, ∀ j ≤ i, A i j = C i j) {i j} (hi : i < n) (hj : j < n) : sy A i j = C i j := by
  unfold sy; split_ifs with g
  --> g : j ≤ i  ⊢ A i j = C i j
  exacts [h i hi j g, (h j hj i (by omega)).trans (s _ _)]
def app (n : ℕ) (x y : ℕ → ℝ) (i : ℕ) : ℝ := if i < n then x i else y (i-n)
lemma bf_two : bf (n+k) (n+k) (fun i j => if i < n then (if j < n then A i j else A' i (j-n)) else (if j < n then 0 else C (i-n) (j-n))) (app n x y) (app n x y) =
    bf n n A x x + bf n k A' x y + bf k k C y y := by
  simp only [bf, sum_range_add, sum_add_distrib, app, Nat.not_lt.2 (Nat.le_add_right n _), if_false, Nat.add_sub_cancel_left]
  rw [← add_assoc]; refine congrArg₂ _ (congrArg₂ _ ((congrArg₂ _ ?_ (sz fun _ _ => sz fun j hj => by simp [hj])).trans (add_zero _)) ?_) rfl <;> exact sc fun i hi => sc fun j hj => by simp [hi, hj]
lemma Sy.ad (s : Sy B) (u v : V) : B (u+v) (u+v) = B u u + 2 * B u v + B v v := by simp [s v u]; /-> ⊢ (B u) u + (B u) v + ((B u) v + (B v) v) = (B u) u + 2 * (B u) v + (B v) v -/ ring
lemma Sy.sb (s : Sy B) (u v : V) : B (u-v) (u-v) = B u u - 2 * B u v + B v v := by simp [s v u]; /-> ⊢ (B u) u - (B u) v - ((B u) v - (B v) v) = (B u) u - 2 * (B u) v + (B v) v -/ ring
lemma Sy.cs (s : Sy B) (p : ∀ v, 0 ≤ B v v) {e : ℝ} (h : 0 < e) (u v : V) : B (u+v) (u+v) ≤ (1+e) * (B u u / e + B v v) := by
  have := s.sq p u (e • v); simp at this; rw [s.ad]; field_simp; /-> this : 2 * (e * (B u) v) ≤ (B u) u + e * (e * (B v) v)  ⊢ ((B u) u + 2 * (B u) v + (B v) v) * e ≤ (1 + e) * ((B u) u + (B v) v * e) -/ linarith
lemma Sy.proj (s : Sy B) (p : ∀ v, 0 ≤ B v v) (b : ℕ → V) (n : ℕ) : ∀ f, ∃ x r, f = lc n x b + r ∧ ∀ i < n, B (b i) r = 0 := by
  induction n with
  --> ⊢ ∀ (f : V), ∃ x r, f = lc 0 x b + r ∧ ∀ i < 0, (B (b i)) r = 0
  | zero => exact fun f => ⟨0, f, by simp [lc], by simp⟩
  | succ n ih =>
    --> ih : ∀ (f : V), ∃ x r, f = lc n x b + r ∧ ∀ i < n, (B (b i)) r = 0
    --> ⊢ ∀ (f : V), ∃ x r, f = lc (n + 1) x b + r ∧ ∀ i < n + 1, (B (b i)) r = 0
    intro f
    --> f : V
    obtain ⟨x, r, e, h⟩ := ih f
    --> x : ℕ → ℝ;  r : V;  e : f = lc n x b + r;  h : ∀ i < n, (B (b i)) r = 0
    obtain ⟨y, w, e', h'⟩ := ih (b n)
    --> y : ℕ → ℝ;  w : V;  e' : b n = lc n y b + w;  h' : ∀ i < n, (B (b i)) w = 0
    obtain ⟨t, ht⟩ : ∃ t, B w r = t * B w w := by
      by_cases z : B w w = 0
      --> z : (B w) w = 0
      · refine ⟨0, by_contra fun c => ?_⟩
        --> c : ¬(B w) r = 0 * (B w) w  ⊢ False
        rw [zero_mul] at c
        --> c : ¬(B w) r = 0
        have := s.sq p (((B r r + 1) / B w r) • w) r; simp [z, c] at this; /-> this : 2 * ((B r) r + 1) ≤ (B r) r -/ linarith [p r]
      --> z : ¬(B w) w = 0
      · exact ⟨_, (div_mul_cancel₀ _ z).symm⟩
    refine ⟨fun i => if i < n then x i - t * y i else t, r - t • w, ?_, fun i hi => ?_⟩
    --> ⊢ f = lc (n + 1) (fun i => if i < n then x i - t * y i else t) b + (r - t • w)
    · rw [lc, sum_range_succ, sc fun i hi => by rw [if_pos hi], e', e]; simp [lc, sub_smul, mul_smul, ← smul_sum]; /-> ⊢ ∑ i ∈ range n, x i • b i + r = ∑ x_1 ∈ range n, x x_1 • b x_1 - t • ∑ x ∈ range n, y x • b x + (t • ∑ i ∈ range n, y i • b i + t • w) + (r - t • w) -/ abel
    --> i : ℕ;  hi : i < n + 1  ⊢ (B (b i)) (r - t • w) = 0
    · rcases Nat.lt_succ_iff_lt_or_eq.1 hi with c | c
      --> c : i < n
      · simp [h, h', c]
      --> c : i = n
      · rw [c, e', LinearMap.map_add₂, lc_l, sz fun i c => by simp [h, h', c]]; /-> ⊢ 0 + (B w) (r - t • w) = 0 -/ simp [ht]
lemma lc_0 {r} (h : ∀ i < n, B (b i) r = 0) : B (lc n x b) r = 0 := by rw [lc_l]; /-> ⊢ ∑ i ∈ range n, x i * (B (b i)) r = 0 -/ exact sz fun i c => by simp [h, c]
def Fr (B : BF V) (n : ℕ) (v : ℕ → V) := ∀ z, B (lc n z v) (lc n z v) ≤ ∑ i ∈ range n, z i^2
lemma Fr.le (h : Fr B n v) (s : Sy B) (p : ∀ v, 0 ≤ B v v) (r) : ∑ i ∈ range n, B (v i) r^2 ≤ B r r := by
  have := s.sq p (lc n (fun i => B (v i) r) v) r
  --> this : 2 * (B (lc n (fun i => (B (v i)) r) v)) r ≤ (B (lc n (fun i => (B (v i)) r) v)) (lc n (fun i => (B (v i)) r) v) + (B r) r
  grw [h _, lc_l] at this; simp only [← sq] at this; /-> this : 2 * ∑ x ∈ range n, (B (v x)) r ^ 2 ≤ ∑ x ∈ range n, (B (v x)) r ^ 2 + (B r) r -/ linarith
lemma ON.fr (h : ON B n v) : Fr B n v := fun z => by simp [h.dot, sq]
lemma tri2 (s : Sy B) {W K K1 : ℕ → ℕ → ℝ} (h : ∀ p < n, ∀ q < n, B (b p) (b q) = K p q)
    (h1 : ∀ i q, K1 i q = if i < n ∧ q ≤ i then ∑ p ∈ range (i+1), W i p * K q p else 0) {i j} (hi : i < n) (hj : j ≤ i) :
    ∑ q ∈ range (j+1), K1 i q * W j q = B (lc (i+1) (W i) b) (lc (j+1) (W j) b) := by
  rw [lc2]; refine sc fun q hq => ?_
  --> q : ℕ;  hq : q < j + 1  ⊢ K1 i q * W j q = (∑ p ∈ range (i + 1), W i p * (B (b p)) (b q)) * W j q
  rw [h1, if_pos (by omega)]; congr 1; /-> ⊢ ∑ p ∈ range (i + 1), W i p * K q p = ∑ p ∈ range (i + 1), W i p * (B (b p)) (b q) -/ exact sc fun p hp => by rw [s, h q (by omega) p (by omega)]
def co (η : ℕ → TF) : TF →ₗ[ℝ] (ℕ → ℝ) := LinearMap.pi fun i => ip (η i)
lemma co_eq (η f i) : co η f i = ip (η i) f := rfl
def MB (n : ℕ) (η : ℕ → TF) (A : ℕ → ℕ → ℝ) : BF TF := (bB n n A).compl₁₂ (co η) (co η)
variable {η : ℕ → TF}
lemma MB_eq (f g) : MB n η A f g = bf n n A (co η f) (co η g) := rfl
lemma MB_sy (h : ∀ i j, A i j = A j i) : Sy (MB n η A) := fun _ _ => bf_sy h
lemma MB_lc (o : ON ip n η) (f) : MB n η A f (lc n x η) = bf n n A (co η f) x := bf_cv (fun _ _ => rfl) fun _ h => o.coef h
lemma MB_et (o : ON ip n η) {i j} (hi : i < n) (hj : j < n) : MB n η A (η i) (η j) = A i j := by
  rw [MB_eq, bf_cv (x := co η (η i)) (y := co η (η j)) (fun p h => o p h i hi) fun p h => o p h j hj]; /-> ⊢ (bf n n A (fun p => if p = i then 1 else 0) fun p => if p = j then 1 else 0) = A i j -/ simp [bf, hi, hj]
end SG
end
end

-- Module On0
section
noncomputable section
namespace SG
open QM Finset
open Real

lemma gs_ex {F : BF TF} (s : Sy F) {N : ℕ} {w : ℕ → TF} {d : ℕ → ℝ} (h : ∀ c, ∑ i ∈ range N, d i^2 * c i^2 ≤ F (lc N c w) (lc N c w)) (p : ∀ i < N, 0 < d i) :
    ∀ n ≤ N, ∃ e : ℕ → TF, ON F n e ∧ ∀ i < n, d i ≤ F (e i) (w i) ∧ e i ∈ Submodule.span ℝ (w '' (range n : Finset ℕ)) := by
  intro n hn
  --> n : ℕ;  hn : n ≤ N
  induction n with
  --> hn : 0 ≤ N
  --> ⊢ ∃ e, ON F 0 e ∧ ∀ i < 0, d i ≤ (F (e i)) (w i) ∧ e i ∈ Submodule.span ℝ (w '' ↑(range 0))
  | zero => exact ⟨0, by simp [ON], by simp⟩
  | succ n ih =>
    --> ih : n ≤ N → ∃ e, ON F n e ∧ ∀ i < n, d i ≤ (F (e i)) (w i) ∧ e i ∈ Submodule.span ℝ (w '' ↑(range n))
    --> hn : n + 1 ≤ N
    --> ⊢ ∃ e, ON F (n + 1) e ∧ ∀ i < n + 1, d i ≤ (F (e i)) (w i) ∧ e i ∈ Submodule.span ℝ (w '' ↑(range (n + 1)))
    obtain ⟨e, o, he⟩ := ih (by omega)
    --> e : ℕ → TF;  o : ON F n e
    --> he : ∀ i < n, d i ≤ (F (e i)) (w i) ∧ e i ∈ Submodule.span ℝ (w '' ↑(range n))
    have m : lc n (fun i => F (e i) (w n)) e ∈ Submodule.span ℝ (w '' (range n : Finset ℕ)) := sum_mem fun i hi => Submodule.smul_mem _ _ (he i (mem_range.1 hi)).2
    obtain ⟨r, hr⟩ : ∃ r, r = w n - lc n (fun i => F (e i) (w n)) e := ⟨_, rfl⟩
    have z (i) (hi : i < n) : F (e i) r = 0 := by rw [hr, map_sub, o.coef hi, sub_self]
    have q : F r (w n) = F r r := by
      nth_rw 3 [hr]; /-> ⊢ (F r) (w n) = (F r) (w n - lc n (fun i => (F (e i)) (w n)) e) -/ rw [map_sub, lc_r, sz fun i hi => by rw [s r, z i hi, mul_zero], sub_zero]
    have b : d n^2 ≤ F r r := by
      obtain ⟨c, hc⟩ := (Submodule.mem_span_image_finset_iff_exists_fun' ℝ).1 m
      --> c : ℕ → ℝ;  hc : ∑ i ∈ range n, c i • w i = lc n (fun i => (F (e i)) (w n)) e
      have : r = lc N (fun i => if i < n+1 then (if i < n then -c i else 1) else 0) w := by
        simp only [lc, ite_smul, zero_smul, sif _ hn]; rw [hr, ← hc, sum_range_succ, sc fun i hi => if_pos hi]; simp; /-> ⊢ w n - ∑ i ∈ range n, c i • w i = -∑ x ∈ range n, c x • w x + w n -/ abel
      rw [this]; refine le_trans ?_ (h _)
      --> ⊢ d n ^ 2 ≤ ∑ i ∈ range N, d i ^ 2 * (if i < n + 1 then if i < n then -c i else 1 else 0) ^ 2
      exact le_trans (by simp) (single_le_sum (fun i _ => by positivity) (mem_range.2 hn))
    have b' := le_sqrt_of_sq_le b
    --> b' : d n ≤ √((F r) r)
    have u := mul_self_sqrt ((sq_nonneg _).trans b)
    --> u : √((F r) r) * √((F r) r) = (F r) r
    generalize √(F r r) = a at b' u
    --> a : ℝ;  b' : d n ≤ a;  u : a * a = (F r) r
    have a0 := (p n hn).trans_le b'
    --> a0 : 0 < a
    have mo := Submodule.span_mono (R := ℝ) (Set.image_mono (f := w) (coe_subset.2 (range_mono n.le_succ)))
    --> mo : Submodule.span ℝ (w '' ↑(range n)) ≤ Submodule.span ℝ (w '' ↑(range n.succ))
    refine ⟨fun i => if i < n then e i else a⁻¹ • r, fun i hi j hj => ?_, fun i hi => ?_⟩
    --> i : ℕ;  hi : i < n + 1;  j : ℕ;  hj : j < n + 1
    --> ⊢ (F ((fun i => if i < n then e i else a⁻¹ • r) i)) ((fun i => if i < n then e i else a⁻¹ • r) j) = if i = j then 1 else 0
    · rcases Nat.lt_succ_iff_lt_or_eq.1 hi with x | x <;> rcases Nat.lt_succ_iff_lt_or_eq.1 hj with y | y
      --> x : i < n;  y : j < n
      · simpa [x, y] using o i x j y
      --> x : i < n;  y : j = n
      · simp [x, y, z, x.ne]
      --> x : i = n;  y : j < n
      · simp [x, y, s r, z, y.ne']
      --> x : i = n;  y : j = n
      · simp [x, y, ← u]; /-> ⊢ a⁻¹ * (a⁻¹ * (a * a)) = 1 -/ field_simp
    --> i : ℕ;  hi : i < n + 1
    --> ⊢ d i ≤ (F ((fun i => if i < n then e i else a⁻¹ • r) i)) (w i) ∧ (fun i => if i < n then e i else a⁻¹ • r) i ∈ …
    · rcases Nat.lt_succ_iff_lt_or_eq.1 hi with x | x
      --> x : i < n
      · simp only [x, if_true]; /-> ⊢ d i ≤ (F (e i)) (w i) ∧ e i ∈ Submodule.span ℝ (w '' ↑(range (n + 1))) -/ exact ⟨(he i x).1, mo (he i x).2⟩
      --> x : i = n
      · simp only [x, lt_irrefl, if_false]
        --> ⊢ d n ≤ (F (a⁻¹ • r)) (w n) ∧ a⁻¹ • r ∈ Submodule.span ℝ (w '' ↑(range (n + 1)))
        exact ⟨by simpa [q, ← u, a0.ne'] using b', Submodule.smul_mem _ _ (hr ▸ sub_mem (Submodule.subset_span ⟨n, by simp, rfl⟩) (mo m))⟩

lemma ip_cs (a b : TF) : ip a b ^ 2 ≤ ip a a * ip b b := by
  have := discrim_le_zero (a := ip a a) (b := 2 * ip a b) (c := ip b b) fun x => by
    --> x : ℝ  ⊢ 0 ≤ (ip a) a * (x * x) + 2 * (ip a) b * x + (ip b) b
    have := ip_pos (x • a + b); simp [ip_sy b a] at this; /-> this : 0 ≤ x * (x * (ip a) a + (ip a) b) + (x * (ip a) b + (ip b) b) -/ linarith
  --> this : discrim ((ip a) a) (2 * (ip a) b) ((ip b) b) ≤ 0
  unfold discrim at this; /-> this : (2 * (ip a) b) ^ 2 - 4 * (ip a) a * (ip b) b ≤ 0 -/ linarith

lemma fr_le {ι : Type} (S : Finset ι) (φ : ι → TF) (k : ι → ℝ) (k0 : ∀ q ∈ S, 0 ≤ k q) (o : ∀ q ∈ S, ip (φ q) (φ q) = 1)
    {N : ℕ} {w : ℕ → TF} {d : ℕ → ℝ} (h : ∀ c, ∑ i ∈ range N, d i^2 * c i^2 ≤ ∑ q ∈ S, k q * ip (φ q) (lc N c w)^2) (p : ∀ i < N, 0 < d i)
    {a b : ℝ} (b0 : 0 < b) (ha : ∑ q ∈ S, k q - ∑ i ∈ range N, (2 * d i - ip (w i) (w i)) ≤ a) (f : TF) :
    ∑ q ∈ S, k q * ip (φ q) f^2 ≤ (1+b) * ∑ i ∈ range N, ip (w i) f^2 + (1+1/b) * ip f f * a := by
  obtain ⟨F, hF⟩ : ∃ F : BF TF, ∀ x y, F x y = ∑ q ∈ S, k q * (ip (φ q) x * ip (φ q) y) :=
    ⟨∑ q ∈ S, k q • (LinearMap.mul ℝ ℝ).compl₁₂ (ip (φ q)) (ip (φ q)), by simp⟩
  obtain ⟨e, oe, he⟩ := gs_ex (F := F) (fun x y => by simp only [hF, mul_comm]) (w := w) (fun c => by simpa only [hF, sq] using h c) p N le_rfl
  --> e : ℕ → TF;  oe : ON F N e
  --> he : ∀ i < N, d i ≤ (F (e i)) (w i) ∧ e i ∈ Submodule.span ℝ (w '' ↑(range N))
  let v q := lc N (fun i => ip (φ q) (e i)) w
  have A (x y : ℕ → ℝ) : ∑ q ∈ S, k q * ((∑ i ∈ range N, ip (φ q) (e i) * x i) * ∑ i ∈ range N, ip (φ q) (e i) * y i) = ∑ i ∈ range N, x i * y i := by
    rw [← oe.dot, hF]; /-> ⊢ … = ∑ q ∈ S, k q * ((ip (φ q)) (lc N x e) * (ip (φ q)) (lc N y e)) -/ simp only [lc_r, mul_comm]
  have h1 : ∑ q ∈ S, k q * ip (v q) f^2 = ∑ i ∈ range N, ip (w i) f^2 := by simp only [v, lc_l, sq, A]
  have h2 : ∑ q ∈ S, k q * ip (φ q - v q) (φ q - v q) ≤ a := by
    have x : ∑ i ∈ range N, d i ≤ ∑ q ∈ S, k q * ip (φ q) (v q) := by
      simp only [v, lc_r, mul_sum]; rw [sum_comm]; /-> ⊢ ∑ i ∈ range N, d i ≤ ∑ y ∈ range N, ∑ x ∈ S, k x * ((ip (φ x)) (e y) * (ip (φ x)) (w y)) -/ exact sle fun i hi => hF _ _ ▸ (he i hi).1
    have y : ∑ q ∈ S, k q * ip (v q) (v q) = ∑ i ∈ range N, ip (w i) (w i) := by
      simp only [v, lc_lc fun _ _ _ _ => rfl, bf, mul_sum, sum_comm (s := S)]
      --> ⊢ ∑ x ∈ range N, ∑ y ∈ range N, ∑ x_1 ∈ S, k x_1 * ((ip (φ x_1)) (e x) * (ip (w x)) (w y) * (ip (φ x_1)) (e y)) = ∑ i ∈ range N, (ip (w i)) (w i)
      refine sc fun i hi => ?_
      --> i : ℕ;  hi : i < N
      --> ⊢ ∑ y ∈ range N, ∑ x ∈ S, k x * ((ip (φ x)) (e i) * (ip (w i)) (w y) * (ip (φ x)) (e y)) = (ip (w i)) (w i)
      rw [sc (g := fun j => if i = j then ip (w i) (w j) else 0) fun j hj => ?_]; /-> ⊢ (∑ i_1 ∈ range N, if i = i_1 then (ip (w i)) (w i_1) else 0) = (ip (w i)) (w i) -/ simp [hi]
      --> j : ℕ;  hj : j < N
      --> ⊢ ∑ x ∈ S, k x * ((ip (φ x)) (e i) * (ip (w i)) (w j) * (ip (φ x)) (e j)) = if i = j then (ip (w i)) (w j) else 0
      rw [← boole_mul, ← oe i hi j hj, hF, sum_mul]; /-> ⊢ … = ∑ i_1 ∈ S, k i_1 * ((ip (φ i_1)) (e i) * (ip (φ i_1)) (e j)) * (ip (w i)) (w j) -/ exact sum_congr rfl fun _ _ => by ring
    rw [sum_congr rfl (g := fun q => k q - 2 * (k q * ip (φ q) (v q)) + k q * ip (v q) (v q)) fun q hq => by
      --> q : ι;  hq : q ∈ S
      --> ⊢ k q * (ip (φ q - v q)) (φ q - v q) = k q - 2 * (k q * (ip (φ q)) (v q)) + k q * (ip (v q)) (v q)
      simp only [map_sub, LinearMap.sub_apply, o q hq, ip_sy (v q) (φ q)]; /-> ⊢ k q * (1 - (ip (φ q)) (v q) - ((ip (φ q)) (v q) - (ip (v q)) (v q))) = … -/ ring]
    --> ⊢ ∑ q ∈ S, (k q - 2 * (k q * (ip (φ q)) (v q)) + k q * (ip (v q)) (v q)) ≤ a
    simp only [sum_add_distrib, sum_sub_distrib, ← mul_sum] at ha ⊢; /-> ha : ∑ q ∈ S, k q - (2 * ∑ i ∈ range N, d i - ∑ x ∈ range N, (ip (w x)) (w x)) ≤ a  ⊢ ∑ x ∈ S, k x - 2 * ∑ i ∈ S, k i * (ip (φ i)) (v i) + ∑ x ∈ S, k x * (ip (v x)) (v x) ≤ a -/ linarith
  calc _ ≤ ∑ q ∈ S, ((1+b) * (k q * ip (v q) f^2) + (1+1/b) * ip f f * (k q * ip (φ q - v q) (φ q - v q))) := sum_le_sum fun q hq => by
        --> q : ι;  hq : q ∈ S
        --> ⊢ k q * (ip (φ q)) f ^ 2 ≤ (1 + b) * (k q * (ip (v q)) f ^ 2) + (1 + 1 / b) * (ip f) f * (k q * (ip (φ q - v q)) (φ q - v q))
        have c := ip_cs (φ q - v q) f
        --> c : (ip (φ q - v q)) f ^ 2 ≤ (ip (φ q - v q)) (φ q - v q) * (ip f) f
        generalize ip (φ q - v q) (φ q - v q) = n at c
        --> n : ℝ;  c : (ip (φ q - v q)) f ^ 2 ≤ n * (ip f) f
        --> ⊢ k q * (ip (φ q)) f ^ 2 ≤ (1 + b) * (k q * (ip (v q)) f ^ 2) + (1 + 1 / b) * (ip f) f * (k q * n)
        rw [map_sub, LinearMap.sub_apply] at c
        --> c : ((ip (φ q)) f - (ip (v q)) f) ^ 2 ≤ n * (ip f) f
        have : ip (φ q) f^2 ≤ (1+b) * ip (v q) f^2 + (1+1/b) * (n * ip f f) := by
          grw [← c]; field_simp; /-> ⊢ (ip (φ q)) f ^ 2 * b ≤ b * (1 + b) * (ip (v q)) f ^ 2 + (b + 1) * ((ip (φ q)) f - (ip (v q)) f) ^ 2 -/ nlinarith [sq_nonneg (b * ip (v q) f - (ip (φ q) f - ip (v q) f))]
        linarith [mul_le_mul_of_nonneg_left this (k0 q hq)]
    _ ≤ _ := by have := ip_pos f; rw [sum_add_distrib, ← mul_sum, ← mul_sum]; /-> this : 0 ≤ (ip f) f  ⊢ (1 + b) * ∑ i ∈ S, k i * (ip (v i)) f ^ 2 + (1 + 1 / b) * (ip f) f * ∑ i ∈ S, k i * (ip (φ i - v i)) (φ i - v i) ≤ … -/ grw [h1, h2]

def hyb (Z : ℝ) (c : Space) : BF TF := Z⁻¹ • pU c - (Z^2)⁻¹ • kin - (162⁻¹ : ℝ) • ip
lemma hyb_eq (Z c f g) : hyb Z c f g = pU c f g / Z - kin f g / Z^2 - ip f g / 162 := by simp [hyb, div_eq_inv_mul]
lemma hyd {Z : ℝ} (hZ : 0 < Z) (c : Space) : ∃ (φ : ℕ × ℤ × ℕ → TF) (k : ℕ × ℤ × ℕ → ℝ), (∀ q ∈ hydrogenShells 8, 0 ≤ k q) ∧ (∀ q ∈ hydrogenShells 8, ip (φ q) (φ q) = 1) ∧
    ∑ q ∈ hydrogenShells 8, k q = 74/27 ∧ ∀ f, hyb Z c f f ≤ ∑ q ∈ hydrogenShells 8, k q * ip (φ q) f^2 := by
  have (q) (hq : q ∈ hydrogenShells 8) : ∃ φ : TF, φ.f = fun x => hydrogenState Z q (x - c) :=
    ⟨TF.mk _ ((trial_hydrogenState hZ hq).comp (A := fun x => x - c) (by fun_prop)), rfl⟩
  choose! φ hφ using this
  --> φ : ℕ × ℤ × ℕ → TF;  hφ : ∀ q ∈ hydrogenShells 8, (φ q).f = fun x => hydrogenState Z q (x - c)
  refine ⟨φ, fun q => 1/(2*((q.2.2+q.1 : ℕ)+1)^2) - 1/162, fun q hq => ?_, fun q hq => ?_, ?_, fun f => ?_⟩
  --> q : ℕ × ℤ × ℕ;  hq : q ∈ hydrogenShells 8
  --> ⊢ 0 ≤ (fun q => 1 / (2 * (↑(q.2.2 + q.1) + 1) ^ 2) - 1 / 162) q
  · have : ((q.2.2+q.1 : ℕ) : ℝ) ≤ 8 := by exact_mod_cast (mem_filter.1 hq).2.2.le
    rw [sub_nonneg]; gcongr; grw [this]; /-> ⊢ 2 * (8 + 1) ^ 2 ≤ 162 -/ norm_num
  --> q : ℕ × ℤ × ℕ;  hq : q ∈ hydrogenShells 8  ⊢ (ip (φ q)) (φ q) = 1
  · rw [ip_eq, hφ q hq, integral_sub_right_eq_self (fun x => hydrogenState Z q x * hydrogenState Z q x), hydrogenState_orthonormal hZ hq hq, if_pos rfl]
  --> ⊢ ∑ q ∈ hydrogenShells 8, (fun q => 1 / (2 * (↑(q.2.2 + q.1) + 1) ^ 2) - 1 / 162) q = 74 / 27
  · rw [sum_hydrogenShells]; simp only [sum_const, card_range]; /-> ⊢ ∑ x ∈ range 8, (2 * x + 1) • ∑ x_1 ∈ range (8 - x), (1 / (2 * (↑(x_1 + x) + 1) ^ 2) - 1 / 162) = 74 / 27 -/ norm_num [sum_range_succ]
  --> f : TF
  --> ⊢ ((hyb Z c) f) f ≤ ∑ q ∈ hydrogenShells 8, (fun q => 1 / (2 * (↑(q.2.2 + q.1) + 1) ^ 2) - 1 / 162) q * (ip (φ q)) f ^ 2
  · have := f.tr.le_form₁ (v := fun x => -Z/‖x - c‖) (u := fun q => (φ q).f) (s := hydrogenShells 8) (e := bohrLevel Z 8) (c := fun q => bohrLevel Z 8 - bohrLevel Z (q.2.2+q.1)) (by fun_prop) (fun _ _ => by fun_prop) fun g hg =>
      le_trans (le_of_eq (by congr 1; exact sum_congr rfl fun q hq => by simp only [hφ q hq])) (hydrogen_shells hZ c 8 hg)
    --> this : (bohrLevel Z 8 * ∫ (x : Space), f.f x ^ 2) - ∑ a ∈ hydrogenShells 8, (bohrLevel Z 8 - bohrLevel Z (a.2.2 + a.1)) * (∫ (x : Space), (φ a).f x * f.f x) ^ 2 ≤ form₁ (fun x => -Z / ‖x - c‖) f.f f.f
    have e : ∫ x, -Z/‖x - c‖ * (f.f x * f.f x) = -Z * pU c f f := by rw [pU, pot_eq, ← integral_const_mul]; congr 1; ext; /-> ⊢ -Z / ‖x✝ - c‖ * (f.f x✝ * f.f x✝) = -Z * (1 / ‖x✝ - c‖ * (f.f x✝ * f.f x✝)) -/ ring
    rw [form₁_kin _ (by fun_prop), e] at this
    --> this : … ≤ (kin f) f + -Z * ((pU c) f) f
    simp only [sq (f.f _), ← ip_eq] at this
    --> this : bohrLevel Z 8 * (ip f) f - ∑ x ∈ hydrogenShells 8, (bohrLevel Z 8 - bohrLevel Z (x.2.2 + x.1)) * (ip (φ x)) f ^ 2 ≤ (kin f) f + -Z * ((pU c) f) f
    rw [sum_congr rfl (g := fun q => Z^2 * ((1/(2*((q.2.2+q.1 : ℕ)+1)^2) - 1/162) * ip (φ q) f^2)) fun q _ => by simp only [bohrLevel]; field_simp; ring, ← mul_sum, bohrLevel] at this
    --> this : -(Z / (↑8 + 1)) ^ 2 / 2 * (ip f) f - Z ^ 2 * ∑ i ∈ hydrogenShells 8, (1 / (2 * (↑(i.2.2 + i.1) + 1) ^ 2) - 1 / 162) * (ip (φ i)) f ^ 2 ≤ (kin f) f + -Z * ((pU c) f) f
    refine le_of_mul_le_mul_left ?_ (pow_pos hZ 2)
    --> ⊢ Z ^ 2 * ((hyb Z c) f) f ≤ Z ^ 2 * …
    rw [show Z^2 * hyb Z c f f = Z * pU c f f - kin f f - Z^2 * ip f f / 162 by rw [hyb_eq]; /-> ⊢ Z ^ 2 * (((pU c) f) f / Z - (kin f) f / Z ^ 2 - (ip f) f / 162) = … -/ field_simp]
    --> ⊢ Z * ((pU c) f) f - (kin f) f - Z ^ 2 * (ip f) f / 162 ≤ …
    rw [Nat.cast_ofNat] at this; /-> this : -(Z / (8 + 1)) ^ 2 / 2 * (ip f) f - … ≤ (kin f) f + -Z * ((pU c) f) f -/ linarith
end SG
end
end

-- Module One
def One.Facts : Prop :=
  (∀ «s» : ℕ, «s» < (2 : ℕ) → (∀ «t» : ℕ, «t» < (2 : ℕ) → (∀ «k» : ℕ, «k» < (8 : ℕ) → ((0 : ℝ) < (Numerics.«op» «s» «t» «k»))))) ∧
  (∀ «i» : ℕ, «i» < (206 : ℕ) → ((0 : ℝ) < (Numerics.«hd» «i»))) ∧
  (Numerics.psd (204 : ℕ) fun «i» «j» : ℕ => ((Numerics.«hG» (1 : ℕ) «i» «j») … (the rest restates the numerics in Lean)
section
noncomputable section
namespace SG
open QM Finset Numerics
open Real

section
variable {Z : ℝ} (hZ : 0 < Z) (a : ℕ)
def HG (q : ℕ) : Gs := ⟨gw q / √(Z^3), gs q / Z^2, fun k => rn a k + gx q k / Z, div_pos (GG q).pos (by positivity)⟩
def hw (e i : ℕ) : TF := lc nh (hc e i) fun q => (HG hZ a q).t
def HF (Z : ℝ) (a e : ℕ) : BF TF := if e = 1 then hyb Z (pt (rn a)) else if e = 2 then Z^2 • Ti else ip
lemma HF_G (e p q) : HF Z a e (HG hZ a p).t (HG hZ a q).t = hS e q p := by
  have P : 0 < gs p := (GG p).pos
  have Q : 0 < gs q := (GG q).pos
  have r (s : ℝ) : √(π * (s/Z^2)) = √(π*s) / Z := by rw [← mul_div_assoc, sqrt_div' _ (sq_nonneg _), sqrt_sq hZ.le]
  have c (d s : ℝ) : d/Z^2/(s/Z^2) = d/s := by field_simp
  have k {s : ℝ} (h : 0 < s) (d) : kV (s/Z^2) (d/Z^2) = Z * kV s d := by rw [kV_eq h, kV_eq (by positivity), r, c]; /-> ⊢ 2 / (√(π * s) / Z) * boys 0 (d / s) = Z * (2 / √(π * s) * boys 0 (d / s)) -/ field_simp
  have K (F) : (HG hZ a p).K F (HG hZ a q) = gw p * gw q / Z^3 * F ((gs p + gs q)/Z^2) (gd p q/Z^2) := by
    simp only [Gs.K, HG, d2, gd]; rw [div_mul_div_comm, mul_self_sqrt (by positivity)]; /-> ⊢ gw p * gw q / Z ^ 3 * F (gs p / Z ^ 2 + gs q / Z ^ 2) ((rn a 0 + gx p 0 / Z - (rn a 0 + gx q 0 / Z)) ^ 2 + (rn a 1 + gx p 1 / Z - (rn a 1 + gx q 1 / Z)) ^ 2 + (rn a 2 + gx p 2 / Z - (rn a 2 + gx q 2 / Z)) ^ 2) = gw p * gw q / Z ^ 3 * F ((gs p + gs q) / Z ^ 2) (((gx p 0 - gx q 0) ^ 2 + (gx p 1 - gx q 1) ^ 2 + (gx p 2 - gx q 2) ^ 2) / Z ^ 2) -/ congr 2 <;> ring
  have w : ((HG hZ a p).mul (HG hZ a q)).w = pw p q := by
    refine (K _).trans ?_; simp only [pw, ndv, r, neg_div, c]; /-> ⊢ gw p * gw q / Z ^ 3 * (rexp (-(gd p q / (gs p + gs q))) / (√(π * (gs p + gs q)) / Z) ^ 3) = gw p * gw q * (rexp (-(gd p q / (gs p + gs q))) / √(π * (gs p + gs q)) ^ 3) -/ field_simp
  unfold HF hS; split_ifs
  --> h✝ : e = 1
  --> ⊢ ((hyb Z (pt (rn a))) (HG hZ a p).t) (HG hZ a q).t = pw p q * kV (ps p q) (pc p q 0 ^ 2 + pc p q 1 ^ 2 + pc p q 2 ^ 2) - gT p q - pw p q / 162
  · have s : ((HG hZ a p).mul (HG hZ a q)).s = ps p q / Z^2 := by simp only [Gs.mul, HG, ps]; /-> ⊢ gs p / Z ^ 2 * (gs q / Z ^ 2) / (gs p / Z ^ 2 + gs q / Z ^ 2) = gs p * gs q / (gs p + gs q) / Z ^ 2 -/ field_simp
    have d : d2 ((HG hZ a p).mul (HG hZ a q)).c (rn a) = (pc p q 0^2 + pc p q 1^2 + pc p q 2^2) / Z^2 := by simp only [Gs.mul, HG, pc, d2]; field_simp; /-> ⊢ (gs p * (Z * rn a 0 + gx q 0) + gs q * (Z * rn a 0 + gx p 0) - Z * rn a 0 * (gs p + gs q)) ^ 2 + (gs p * (Z * rn a 1 + gx q 1) + gs q * (Z * rn a 1 + gx p 1) - Z * (gs p + gs q) * rn a 1) ^ 2 + (gs p * (Z * rn a 2 + gx q 2) + gs q * (Z * rn a 2 + gx p 2) - Z * (gs p + gs q) * rn a 2) ^ 2 = (gs p * gx q 0 + gs q * gx p 0) ^ 2 + (gs p * gx q 1 + gs q * gx p 1) ^ 2 + (gs p * gx q 2 + gs q * gx p 2) ^ 2 -/ ring
    rw [hyb_eq, pU_g, kin_g, ip_g, w, s, d, k (by unfold ps; positivity)]; generalize kV _ _ = v; simp only [HG, gT, d2, gd]; field_simp; /-> v : ℝ  ⊢ pw p q * ((v * (gs p + gs q) ^ 2 - (3 * (gs p + gs q) - 2 * ((Z * rn a 0 + gx p 0 - (Z * rn a 0 + gx q 0)) ^ 2 + (Z * rn a 1 + gx p 1 - (Z * rn a 1 + gx q 1)) ^ 2 + (Z * rn a 2 + gx p 2 - (Z * rn a 2 + gx q 2)) ^ 2))) * 162 - (gs p + gs q) ^ 2) = pw p q * (162 * (v * (gs p + gs q) ^ 2 - (3 * (gs p + gs q) - 2 * ((gx p 0 - gx q 0) ^ 2 + (gx p 1 - gx q 1) ^ 2 + (gx p 2 - gx q 2) ^ 2))) - (gs p + gs q) ^ 2) -/ ring
  --> h✝¹ : ¬e = 1;  h✝ : e = 2
  --> ⊢ ((Z ^ 2 • Ti) (HG hZ a p).t) (HG hZ a q).t = gw p * gw q * kV (gs p + gs q) (gd p q) / (2 * π)
  · simp only [LinearMap.smul_apply, smul_eq_mul]; rw [Ti_g, K, k (by positivity)]; /-> ⊢ Z ^ 2 * (gw p * gw q / Z ^ 3 * (Z * kV (gs p + gs q) (gd p q)) / (2 * π)) = … -/ field_simp
  --> h✝¹ : ¬e = 1;  h✝ : ¬e = 2  ⊢ (ip (HG hZ a p).t) (HG hZ a q).t = pw p q
  · rw [ip_g, w]
lemma HF_w (e x) : bf 204 204 (hG e) x x = HF Z a e (lc 204 x (hw hZ a e)) (lc 204 x (hw hZ a e)) :=
  (lc_lc fun i _ j _ => by simp only [hw, lc2, HF_G]; rfl).symm
def DD (c : ℝ) : BF TF := kin + c • ip
lemma DD_eq (c f g) : DD c f g = kin f g + c * ip f g := rfl
lemma DD_sy (c) : Sy (DD c) := fun f g => by simp only [DD_eq, kin_sy f g, ip_sy f g]
lemma DD_pos {c} (h : 0 < c) (f) : 0 ≤ DD c f f := add_nonneg (kin_pos f) (mul_nonneg h.le (ip_pos f))
lemma crude (O : One.Facts) (f) : pU (pt (rn a)) f f ≤ DD (Z^2*hc0) f f / Z + Z * (1 + hd 205) * ∑ i ∈ range 204, ip (hw hZ a 0 i) f^2 := by
  obtain ⟨φ, k, k0, u, sk, h⟩ := hyd hZ (pt (rn a))
  --> φ : ℕ × ℤ × ℕ → TF;  k : ℕ × ℤ × ℕ → ℝ;  k0 : ∀ q ∈ hydrogenShells 8, 0 ≤ k q
  --> u : ∀ q ∈ hydrogenShells 8, (ip (φ q)) (φ q) = 1;  sk : ∑ q ∈ hydrogenShells 8, k q = 74 / 27
  --> h : ∀ (f : TF), ((hyb Z (pt (rn a))) f) f ≤ ∑ q ∈ hydrogenShells 8, k q * (ip (φ q)) f ^ 2
  obtain ⟨-, p, P, t, -⟩ := O
  --> p : ∀ i < 206, 0 < hd i;  P : psd 204 fun i j => hG 1 i j - if i = j then hd i ^ 2 else 0
  --> t : 74 / 27 - ∑ i ∈ range 204, (2 * hd i - hG 0 i i) ≤ hd 204
  have e (i) : ip (hw hZ a 0 i) (hw hZ a 0 i) = hG 0 i i := by
    change HF Z a 0 _ _ = _; simp only [hw, lc2, HF_G]; /-> ⊢ ∑ x ∈ range nh, (∑ x_1 ∈ range nh, hc 0 i x_1 * hS 0 x x_1) * hc 0 i x = hG 0 i i -/ rfl
  have := (h f).trans (fr_le _ φ k k0 u (N := 204) (w := hw hZ a 0) (d := hd) (a := hd 204) (fun c => by
    --> c : ℕ → ℝ
    --> ⊢ ∑ i ∈ range 204, hd i ^ 2 * c i ^ 2 ≤ ∑ q ∈ hydrogenShells 8, k q * (ip (φ q)) (lc 204 c (hw hZ a 0)) ^ 2
    have := psd_bf P c; rw [bf_sub, bf_diag, sub_nonneg, HF_w hZ a] at this; exact this.trans (h _)) (fun i _ => p i (by omega)) (p 205 (by omega)) (by simpa only [sk, e] using t) f)
  --> this : ((hyb Z (pt (rn a))) f) f ≤ (1 + hd 205) * ∑ i ∈ range 204, (ip (hw hZ a 0 i)) f ^ 2 + (1 + 1 / hd 205) * (ip f) f * hd 204
  rw [hyb_eq] at this; rw [DD_eq, hc0]
  --> this : ((pU (pt (rn a))) f) f / Z - (kin f) f / Z ^ 2 - (ip f) f / 162 ≤ …
  --> ⊢ ((pU (pt (rn a))) f) f ≤ ((kin f) f + Z ^ 2 * (1 / 162 + (1 + 1 / hd 205) * hd 204) * (ip f) f) / Z + …
  generalize 1 + 1 / hd 205 = y at *
  --> y : ℝ;  this : … ≤ … + y * (ip f) f * hd 204
  --> ⊢ ((pU (pt (rn a))) f) f ≤ ((kin f) f + Z ^ 2 * (1 / 162 + y * hd 204) * (ip f) f) / Z + …
  field_simp at this ⊢; /-> this : (((pU (pt (rn a))) f) f * Z - (kin f) f) * 162 - Z ^ 2 * (ip f) f ≤ Z ^ 2 * 162 * ((1 + hd 205) * ∑ x ∈ range 204, (ip (hw hZ a 0 x)) f ^ 2 + (ip f) f * y * hd 204)  ⊢ ((pU (pt (rn a))) f) f * Z * 162 ≤ (kin f) f * 162 + Z ^ 2 * (ip f) f * (1 + 162 * y * hd 204) + Z ^ 2 * 162 * (1 + hd 205) * ∑ x ∈ range 204, (ip (hw hZ a 0 x)) f ^ 2 -/ linarith
end

def vv (s e i : ℕ) : TF := lc (i+1) (VV s e i) (et s)
lemma vv_eq {s e i n} (h : i < n) : vv s e i = lc n (VV s e i) (et s) := (scut h fun p _ h => by rw [VV, if_neg (by omega), zero_smul]).symm
lemma VV_s {s e i n} (h : i < n) (x : ℕ → ℝ) : ∑ p ∈ range (i+1), VV s e i p * x p = ∑ p ∈ range n, VV s e i p * x p :=
  (scut h fun p _ h => by rw [VV, if_neg (by omega), zero_mul]).symm
lemma VT_s {s e p n} (h : p < n) (x : ℕ → ℝ) : ∑ i ∈ range (n-p), VT s e p (p+i) * x (p+i) = ∑ i ∈ range n, VT s e p i * x i := by
  nth_rw 2 [← Nat.add_sub_cancel' h.le]; /-> ⊢ ∑ i ∈ range (n - p), VT s e p (p + i) * x (p + i) = ∑ i ∈ range (p + (n - p)), VT s e p i * x i -/ rw [sum_range_add, sz (n := p) fun i h => by rw [VT, VV, if_neg (by omega), zero_mul], zero_add]
def UB (s : ℕ) := MB (nn s) (et s) (Ub s)
def TB (s : ℕ) := MB (nn s) (et s) (Tb s)
lemma UB_sy (s) : Sy (UB s) := MB_sy fun i j => sc fun e _ => sy_sy (K5 s e) i j
lemma TB_sy (s) : Sy (TB s) := MB_sy (sy_sy (K5 s 4))
lemma Sy.add {A B : BF TF} (a : Sy A) (b : Sy B) : Sy (A+B) := fun f g => by simp [a f g, b f g]
lemma Sy.sub {A B : BF TF} (a : Sy A) (b : Sy B) : Sy (A-B) := fun f g => by simp [a f g, b f g]
lemma Sy.smul {A : BF TF} (a : Sy A) (c : ℝ) : Sy (c•A) := fun f g => by simp [a f g]
variable (H : Bas.Facts) {s : ℕ} (hs : s < 2)
include H hs
lemma Kb_eq (e f) : ∃ y, MB (nn s) (et s) (Kb s e) f f = 2 * ip y f - FF e y y := by
  have a : ∀ i < nn s, ∀ j < nn s, K3 s e i j = (if i = j then 2 else 0) - FF e (vv s e i) (vv s e j) := fun i hi j hj =>
    sy_eq (A := K2 s e) (fun i j => (if i = j then 2 else 0) - FF e (vv s e i) (vv s e j)) (fun i j => by simp only [eq_comm (a := i), FF_sy e (vv s e i)]) (fun i hi j hj => by
      --> hi✝ : i✝ < nn s;  hj✝ : j✝ < nn s;  i : ℕ;  hi : i < nn s;  j : ℕ;  hj : j ≤ i
      --> ⊢ K2 s e i j = (if i = j then 2 else 0) - ((FF e) (vv s e i)) (vv s e j)
      rw [K2, if_pos ⟨hi, hj⟩, tri2 (FF_sy e) (W := VV s e) (K1 := K1 s e) (fun p hp q hq => (FM_eq H hs e hp hq).symm) (fun _ _ => rfl) hi hj]; push_cast; rfl) hi hj
  have b : ∀ i < nn s, ∀ j < nn s, bB (nn s) (nn s) (K3 s e) (VT s e i) (VT s e j) = Kb s e i j := fun i hi j hj =>
    (sy_eq (A := K5 s e) (fun i j => bf (nn s) (nn s) (K3 s e) (VT s e i) (VT s e j)) (fun i j => bf_sy (sy_sy (K2 s e))) (fun i hi j hj => by
      --> hi✝ : i✝ < nn s;  hj✝ : j✝ < nn s;  i : ℕ;  hi : i < nn s;  j : ℕ;  hj : j ≤ i
      --> ⊢ K5 s e i j = bf (nn s) (nn s) (K3 s e) (VT s e i) (VT s e j)
      rw [K5, if_pos hj, bf_row, ← VT_s hi]; refine sc fun k hk => ?_
      --> k : ℕ;  hk : k < nn s - i
      --> ⊢ VT s e i (i + k) * K4 s e j (i + k) = VT s e i (i + k) * ∑ j_1 ∈ range (nn s), VT s e j j_1 * K3 s e (i + k) j_1
      rw [K4, if_pos (by omega), VT_s (by omega)]) hi hj).symm
  have c (i) (hi : i < nn s) : lc (nn s) (co (et s) f) (VT s e) i = ip (vv s e i) f := by
    rw [lc_ap, vv_eq hi, lc_l]; /-> ⊢ (fun i => ∑ p ∈ range (nn s), (co (et s)) f p * VT s e p i) i = ∑ i_1 ∈ range (nn s), VV s e i i_1 * (ip (et s i_1)) f -/ exact sc fun _ _ => mul_comm _ _
  use lc (nn s) (fun i => ip (vv s e i) f) (vv s e)
  --> ⊢ ((MB (nn s) (et s) (Kb s e)) f) f = 2 * (ip (lc (nn s) (fun i => (ip (vv s e i)) f) (vv s e))) f - ((FF e) (lc (nn s) (fun i => (ip (vv s e i)) f) (vv s e))) (lc (nn s) (fun i => (ip (vv s e i)) f) (vv s e))
  rw [MB_eq, ← lc_lc b, bB_eq, bf_congr a c c, bf_sub, bf_diag, lc_lc fun _ _ _ _ => rfl, lc_l, mul_sum]; /-> ⊢ (∑ i ∈ range (nn s), 2 * (ip (vv s e i)) f ^ 2 - bf (nn s) (nn s) (fun i j => ((FF e) (vv s e i)) (vv s e j)) (fun i => (ip (vv s e i)) f) fun i => (ip (vv s e i)) f) = ∑ i ∈ range (nn s), 2 * ((ip (vv s e i)) f * (ip (vv s e i)) f) - bf (nn s) (nn s) (fun x x_1 => ((FF e) (vv s e x)) (vv s e x_1)) (fun i => (ip (vv s e i)) f) fun i => (ip (vv s e i)) f -/ simp only [sq]
lemma UB_le (f) : 0 ≤ (UU - UB s) f f := by
  simp only [LinearMap.sub_apply, sub_nonneg]; rw [UB, MB_eq, UU_eq]; unfold Ub; rw [bf_sum]
  --> ⊢ ∑ a ∈ range 4, bf (nn s) (nn s) (Kb s a) ((co (et s)) f) ((co (et s)) f) ≤ ∑ a ∈ range 4, zn a * ((pU (pt (rn a))) f) f
  refine sle fun e he => ?_
  --> e : ℕ;  he : e < 4
  --> ⊢ bf (nn s) (nn s) (Kb s e) ((co (et s)) f) ((co (et s)) f) ≤ zn e * ((pU (pt (rn e))) f) f
  obtain ⟨y, h⟩ := Kb_eq H hs e f
  --> y : TF;  h : ((MB (nn s) (et s) (Kb s e)) f) f = 2 * (ip y) f - ((FF e) y) y
  have := pU_dual (pt (rn e)) y (zn e • f)
  --> this : 2 * (ip y) (zn e • f) ≤ ((pR (pt (rn e))) y) y + ((pU (pt (rn e))) (zn e • f)) (zn e • f)
  have z := zn_pos e
  --> z : 0 < zn e
  rw [← MB_eq, h, FF, if_pos he]; simp at this ⊢; field_simp; /-> this : 2 * (zn e * (ip y) f) ≤ ((pR (pt (rn e))) y) y + zn e * (zn e * ((pU (pt (rn e))) f) f)  ⊢ 2 * (ip y) f * zn e ≤ zn e ^ 2 * ((pU (pt (rn e))) f) f + ((pR (pt (rn e))) y) y -/ linarith
lemma TB_le (f) : TB s f f ≤ kin f f := by
  obtain ⟨y, h⟩ := Kb_eq H hs 4 f
  --> y : TF;  h : ((MB (nn s) (et s) (Kb s 4)) f) f = 2 * (ip y) f - ((FF 4) y) y
  exact h.trans_le (sub_le_iff_le_add'.2 (kin_dual y f))
lemma DM_eq (t) : ∀ i < nn s, ∀ j < nn s, DD (oc s t) (et s i) (et s j) = DM s t i j := fun i hi j hj => by
  --> ⊢ ((DD (oc s t)) (et s i)) (et s j) = DM s t i j
  rw [DD_eq, DM, FM_eq H hs 5 hi hj, et_on H hs i hi j hj]; /-> ⊢ ((kin (et s i)) (et s j) + oc s t * if i = j then 1 else 0) = ((FF 5) (et s i)) (et s j) + if i = j then oc s t else 0 -/ simp [FF]
lemma dU_eq : ∀ i < nn s, ∀ j < nn s, (UU - UB s) (et s i) (et s j) = dU s i j := fun i hi j hj => by
  --> ⊢ ((UU - UB s) (et s i)) (et s j) = dU s i j
  rw [dU, FM_eq H hs 6 hi hj, ← MB_et (A := Ub s) (et_on H hs) hi hj]; /-> ⊢ ((UU - UB s) (et s i)) (et s j) = ((FF 6) (et s i)) (et s j) - ((MB (nn s) (et s) (Ub s)) (et s i)) (et s j) -/ rfl
variable (O : One.Facts)
include O
lemma J_fr {e} (he : e < 5) {B : BF TF} (S : Sy B) (h : ∀ p < nn s, ∀ q < nn s, B (et s p) (et s q) = J0 s e p q) : Fr B (nn s) (vv s (e+5)) := fun z => by
  --> ⊢ (B (lc (nn s) z (vv s (e + 5)))) (lc (nn s) z (vv s (e + 5))) ≤ ∑ i ∈ range (nn s), z i ^ 2
  have := psd_bf (O.2.2.2.2.1 s hs e he) z
  --> this : 0 ≤ bf (nn s) (nn s) (fun i j => ↑(if i = j then 1 else 0) - if j ≤ i then J2 s e i j else J2 s e j i) z z
  push_cast at this; simp only [bf_sub, bf_diag, one_mul, sub_nonneg] at this
  --> this : bf (nn s) (nn s) (fun i j => if j ≤ i then J2 s e i j else J2 s e j i) z z ≤ ∑ x ∈ range (nn s), z x ^ 2
  refine (lc_lc fun i hi j hj => ?_).trans_le this
  --> i : ℕ;  hi : i < nn s;  j : ℕ;  hj : j < nn s
  --> ⊢ (B (vv s (e + 5) i)) (vv s (e + 5) j) = if j ≤ i then J2 s e i j else J2 s e j i
  exact (sy_eq (A := J2 s e) (fun i j => B (vv s (e+5) i) (vv s (e+5) j)) (fun _ _ => S _ _) (fun i hi j hj => (if_pos ⟨hi, hj⟩).trans (tri2 S (K1 := J1 s e) h (fun _ _ => rfl) hi hj)) hi hj).symm
variable {t : ℕ} (ht : t < 2)
include ht
lemma oc_pos : 0 < oc s t := by
  have := O.1 s hs t ht 4 (by omega); have := O.2.1 204 (by omega); have := O.2.1 205 (by omega); unfold oc hc0; /-> this✝¹ : 0 < op s t 4;  this✝ : 0 < hd 204;  this : 0 < hd 205  ⊢ 0 < op s t 4 ^ 2 * (1 / 162 + (1 + 1 / hd 205) * hd 204) -/ positivity
lemma w_perp (hZ : 0 < op s t 4) {a} (ha : a < 4) {r} (p : ∀ i < nn s, DD (oc s t) (et s i) r = 0) : ∑ i ∈ range 204, ip (hw hZ a 0 i) r^2 ≤ op s t a * DD (oc s t) r r := by
  have l := O.1 s hs t ht a (by omega)
  --> l : 0 < op s t a
  have c := oc_pos H hs O ht
  --> c : 0 < oc s t
  have P := psd_bf (O.2.2.2.2.2.1 s hs t ht a ha) fun i => ip (hw hZ a 0 i) r
  --> P : 0 ≤ bf 204 204 (fun i j => (if i = j then op s t a else 0) - hG 2 i j / op s t 4 ^ 2 - hG 3 i j / oc s t + if j ≤ i then tw i j * ∑ k ∈ range (nn s), hO3 s t a i k * hO3 s t a j k else 0) (fun i => (ip (hw hZ a 0 i)) r) fun i => (ip (hw hZ a 0 i)) r
  obtain ⟨w, W⟩ : ∃ w : ℕ → TF, ∀ e, lc 204 (fun i => ip (hw hZ a 0 i) r) (hw hZ a e) = w e := ⟨_, fun _ => rfl⟩
  have e : w 0 = w 2 + w 3 := by simp [← W, lc, ← sum_add_distrib, ← smul_add, hw, hc, ← add_smul]
  have z : ∑ i ∈ range 204, ip (hw hZ a 0 i) r^2 = ip (w 0) r := by simp only [← W, lc_l, sq]
  rw [bf_add, bf_sub, bf_sub, bf_diag, bf_div, bf_div, bf_gram, HF_w hZ a, HF_w hZ a, W, W, ← mul_sum,
    sc (n := nn s) (g := fun k => ip (w 0) (vv s (t+5) k)^2) fun k hk => by
      --> P : 0 ≤ op s t a * ∑ i ∈ range 204, (ip (hw hZ a 0 i)) r ^ 2 - ((HF (op s t 4) a 2) (w 2)) (w 2) / op s t 4 ^ 2 - ((HF (op s t 4) a 3) (w 3)) (w 3) / oc s t + ∑ a_1 ∈ range (nn s), (∑ i ∈ range 204, (ip (hw hZ a 0 i)) r * hO3 s t a i a_1) ^ 2
      --> k : ℕ;  hk : k < nn s
      --> ⊢ (∑ i ∈ range 204, (ip (hw hZ a 0 i)) r * hO3 s t a i k) ^ 2 = (ip (w 0)) (vv s (t + 5) k) ^ 2
      rw [← W, lc_l]; congr 1; refine sc fun i _ => ?_
      --> i : ℕ;  x✝ : i < 204
      --> ⊢ (ip (hw hZ a 0 i)) r * hO3 s t a i k = (ip (hw hZ a 0 i)) r * (ip (hw hZ a 0 i)) (vv s (t + 5) k)
      rw [hO3, if_pos hk, vv, lc_r]; congr 1; refine sc fun b hb => ?_
      --> b : ℕ;  hb : b < k + 1
      --> ⊢ VV s (t + 5) k b * hO2 s t a b i = VV s (t + 5) k b * (ip (hw hZ a 0 i)) (et s b)
      rw [hO2, if_pos (by omega), hw, et, lc2]; congr 1; refine sc fun p hp => ?_
      --> p : ℕ;  hp : p < rl s b
      --> ⊢ hO1 s t a i p * CC s b p = (∑ p_1 ∈ range nh, hc 0 i p_1 * (ip (HG hZ a p_1).t) (PG s p)) * CC s b p
      rw [hO1, if_pos (hp.trans_le (rl_le H hs (by omega) (by have := H.1 s hs; omega)))]; simp only [PG, ip_g]; rfl] at P
  --> P : 0 ≤ op s t a * ∑ i ∈ range 204, (ip (hw hZ a 0 i)) r ^ 2 - ((HF (op s t 4) a 2) (w 2)) (w 2) / op s t 4 ^ 2 - ((HF (op s t 4) a 3) (w 3)) (w 3) / oc s t + ∑ i ∈ range (nn s), (ip (w 0)) (vv s (t + 5) i) ^ 2
  have F := J_fr H hs O (e := t) (by omega) (DD_sy (oc s t)) (by simpa only [J0, if_pos ht] using DM_eq H hs t) fun k => ip (w 0) (vv s (t+5) k)
  --> F : ((DD (oc s t)) (lc (nn s) (fun k => (ip (w 0)) (vv s (t + 5) k)) (vv s (t + 5)))) (lc (nn s) (fun k => (ip (w 0)) (vv s (t + 5) k)) (vv s (t + 5))) ≤ ∑ i ∈ range (nn s), (ip (w 0)) (vv s (t + 5) i) ^ 2
  have y0 : DD (oc s t) (lc (nn s) (fun k => ip (w 0) (vv s (t+5) k)) (vv s (t+5))) r = 0 := lc_0 fun k hk => vv_eq hk ▸ lc_0 p
  simp only [sq (ip (w 0) _), ← lc_r] at P F
  --> P : 0 ≤ … + (ip (w 0)) (lc (nn s) (fun i => (ip (w 0)) (vv s (t + 5) i)) (vv s (t + 5)))
  --> F : … ≤ (ip (w 0)) (lc (nn s) (fun k => (ip (w 0)) (vv s (t + 5) k)) (vv s (t + 5)))
  generalize lc (nn s) _ (vv s (t+5)) = y at *
  --> y : TF;  y0 : ((DD (oc s t)) y) r = 0;  P : 0 ≤ … + (ip (w 0)) y
  --> F : ((DD (oc s t)) y) y ≤ (ip (w 0)) y
  have h (g) : 2 * ip (w 0) g ≤ Ti (w 2) (w 2) + ip (w 3) (w 3) / oc s t + DD (oc s t) g g := by
    have : 2 * ip (w 3) g ≤ ip (w 3) (w 3) / oc s t + oc s t * ip g g := by
      have := ip_sy.sq ip_pos (w 3) (oc s t • g); simp at this; field_simp; /-> this : 2 * (oc s t * (ip (w 3)) g) ≤ (ip (w 3)) (w 3) + oc s t * (oc s t * (ip g) g)  ⊢ 2 * (ip (w 3)) g * oc s t ≤ (ip (w 3)) (w 3) + oc s t ^ 2 * (ip g) g -/ linarith
    rw [e, LinearMap.map_add₂, DD_eq]; /-> ⊢ 2 * ((ip (w 2)) g + (ip (w 3)) g) ≤ … + ((kin g) g + oc s t * (ip g) g) -/ linarith [kin_dual (w 2) g]
  have h := h (y + op s t a • r)
  --> h : 2 * (ip (w 0)) (y + op s t a • r) ≤ … + ((DD (oc s t)) (y + op s t a • r)) (y + op s t a • r)
  rw [(DD_sy _).ad] at h; rw [z] at P ⊢
  --> P : 0 ≤ op s t a * (ip (w 0)) r - … - … + (ip (w 0)) y
  --> h : 2 * (ip (w 0)) (y + op s t a • r) ≤ … + (((DD (oc s t)) y) y + 2 * ((DD (oc s t)) y) (op s t a • r) + ((DD (oc s t)) (op s t a • r)) (op s t a • r))
  --> ⊢ (ip (w 0)) r ≤ op s t a * ((DD (oc s t)) r) r
  simp [y0] at h; simp [HF, hZ.ne'] at P
  --> h : 2 * ((ip (w 0)) y + op s t a * (ip (w 0)) r) ≤ … + (((DD (oc s t)) y) y + op s t a * (op s t a * ((DD (oc s t)) r) r))
  --> P : 0 ≤ op s t a * (ip (w 0)) r - (Ti (w 2)) (w 2) - (ip (w 3)) (w 3) / oc s t + (ip (w 0)) y
  exact le_of_mul_le_mul_left (by linarith) l
lemma U_low {r} (p : ∀ i < nn s, DD (oc s t) (et s i) r = 0) (u) : (UU - UB s) (u+r) (u+r) ≤ (1 - ka s t - op s t 6) * DD (oc s t) r r +
    (1 + op s t 5) * ((UU - UB s) u u / op s t 5 - UB s r r - ∑ k ∈ range (nn s), ((UU - UB s) u (vv s (t+7) k) / op s t 5 + UB s r (vv s (t+7) k))^2) := by
  have hZ := O.1 s hs t ht 4 (by omega)
  --> hZ : 0 < op s t 4
  have ε := O.1 s hs t ht 5 (by omega)
  --> ε : 0 < op s t 5
  have b := O.1 s hs t ht 7 (by omega)
  --> b : 0 < op s t 7
  have k0 : 0 < kz s t := mul_pos hZ (by linarith [O.2.1 205 (by omega)])
  obtain ⟨K, hF⟩ : ∃ K : BF TF, ∀ x y, K x y = ∑ a ∈ range 4, zn a * ∑ i ∈ range 204, ip (hw hZ a 0 i) x * ip (hw hZ a 0 i) y :=
    ⟨∑ a ∈ range 4, zn a • ∑ i ∈ range 204, (LinearMap.mul ℝ ℝ).compl₁₂ (ip (hw hZ a 0 i)) (ip (hw hZ a 0 i)), by simp⟩
  have sK : Sy K := fun x y => by simp only [hF, mul_comm]
  have o2 (a i) {b} (hb : b < nn s) : hO2 s t a b i = ip (hw hZ a 0 i) (et s b) := by
    rw [hO2, if_pos hb, hw, et, lc2]; refine sc fun p hp => ?_
    --> p : ℕ;  hp : p < rl s b
    --> ⊢ hO1 s t a i p * CC s b p = (∑ p_1 ∈ range nh, hc 0 i p_1 * (ip (HG hZ a p_1).t) (PG s p)) * CC s b p
    rw [hO1, if_pos (hp.trans_le (rl_le H hs hb (by have := H.1 s hs; omega)))]; simp only [PG, ip_g]; /-> ⊢ (∑ q ∈ range nh, hc 0 i q * hO s t a p q) * CC s b p = (∑ x ∈ range nh, hc 0 i x * ((HG hZ a x).mul (GG (og s + p))).w) * CC s b p -/ rfl
  have sd := UU_sy.sub (UB_sy s)
  --> sd : Sy (UU - UB s)
  have F := J_fr H hs O (e := t+2) (by omega) ((((sd.smul (1/op s t 5)).add ((DD_sy (oc s t)).smul (9/op s t 4))).add (sK.smul (kz s t * (1+op s t 7)))).sub (UB_sy s)) (fun i hi j hj => by
    --> i : ℕ;  hi : i < nn s;  j : ℕ;  hj : j < nn s
    --> ⊢ (((1 / op s t 5) • (UU - UB s) + (9 / op s t 4) • DD (oc s t) + (kz s t * (1 + op s t 7)) • K - UB s) (et s i)) (et s j) = J0 s (t + 2) i j
    have := sy_eq (A := hK s t) (fun i j => K (et s i) (et s j)) (fun _ _ => sK _ _) (fun i hi j hj => by rw [hK, if_pos ⟨hi, hj⟩]; simp only [hF, o2 _ _ hi, o2 _ _ (hj.trans_lt hi)]) hi hj
    --> this : sy (hK s t) i j = (K (et s i)) (et s j)
    rw [sy] at this
    --> this : (if j ≤ i then hK s t i j else hK s t j i) = (K (et s i)) (et s j)
    rw [J0, if_neg (by omega), if_pos (by omega), Nat.add_sub_cancel, GM, this, ← dU_eq H hs i hi j hj, ← DM_eq H hs t i hi j hj, ← MB_et (A := Ub s) (et_on H hs) hi hj]; /-> ⊢ … = 1 / op s t 5 * ((UU - UB s) (et s i)) (et s j) + 9 / op s t 4 * ((DD (oc s t)) (et s i)) (et s j) + kz s t * (1 + op s t 7) * (K (et s i)) (et s j) - ((MB (nn s) (et s) (Ub s)) (et s i)) (et s j) -/ rfl)
  --> F : Fr ((1 / op s t 5) • (UU - UB s) + (9 / op s t 4) • DD (oc s t) + (kz s t * (1 + op s t 7)) • K - UB s) (nn s) (vv s (t + 2 + 5))
  obtain ⟨L, hL⟩ : ∃ L : TF →ₗ[ℝ] ℝ, ∀ v, (UU - UB s) u v / op s t 5 + UB s r v = L v := ⟨(op s t 5)⁻¹ • (UU - UB s) u + UB s r, by simp [div_eq_inv_mul]⟩
  replace F := F fun k => L (vv s (t+7) k)
  --> F : (… (lc (nn s) (fun k => L (vv s (t + 7) k)) (vv s (t + 2 + 5)))) (lc (nn s) (fun k => L (vv s (t + 7) k)) (vv s (t + 2 + 5))) ≤ ∑ i ∈ range (nn s), L (vv s (t + 7) i) ^ 2
  have y0 : DD (oc s t) (lc (nn s) (fun k => L (vv s (t+7) k)) (vv s (t+7))) r = 0 := lc_0 fun k hk => vv_eq hk ▸ lc_0 p
  simp only [hL, sq, show t+2+5 = t+7 from rfl, ← lc_r] at F ⊢
  --> F : (… (lc (nn s) (fun k => L (vv s (t + 7) k)) (vv s (t + 7)))) (lc (nn s) (fun k => L (vv s (t + 7) k)) (vv s (t + 7))) ≤ L (lc (nn s) (fun k => L (vv s (t + 7) k)) (vv s (t + 7)))
  --> ⊢ ((UU - UB s) (u + r)) (u + r) ≤ … + (1 + op s t 5) * (… - L (lc (nn s) (fun i => L (vv s (t + 7) i)) (vv s (t + 7))))
  generalize lc (nn s) _ (vv s (t+7)) = e at *
  --> e : TF;  y0 : ((DD (oc s t)) e) r = 0
  --> F : (((1 / op s t 5) • (UU - UB s) + (9 / op s t 4) • DD (oc s t) + (kz s t * (1 + op s t 7)) • K - UB s) e) e ≤ L e
  --> ⊢ ((UU - UB s) (u + r)) (u + r) ≤ … + (1 + op s t 5) * (… - L e)
  have c : UU (e+r) (e+r) ≤ (∑ a ∈ range 4, zn a) * (DD (oc s t) (e+r) (e+r) / op s t 4) + K e e * (kz s t * (1+op s t 7)) + (∑ a ∈ range 4, zn a * op s t a) * (kz s t * (1+1/op s t 7) * DD (oc s t) r r) := by
    simp only [UU_eq, hF, sum_mul, ← sum_add_distrib]; refine sle fun a ha => ?_
    --> a : ℕ;  ha : a < 4
    --> ⊢ zn a * ((pU (pt (rn a))) (e + r)) (e + r) ≤ zn a * … + (zn a * ∑ i ∈ range 204, (ip (hw hZ a 0 i)) e * (ip (hw hZ a 0 i)) e) * (kz s t * (1 + op s t 7)) + zn a * op s t a * …
    have z := zn_pos a
    --> z : 0 < zn a
    have : ∑ i ∈ range 204, ip (hw hZ a 0 i) (e+r)^2 ≤ (1+op s t 7) * ∑ i ∈ range 204, ip (hw hZ a 0 i) e * ip (hw hZ a 0 i) e + (1+1/op s t 7) * ∑ i ∈ range 204, ip (hw hZ a 0 i) r^2 := by
      simp only [mul_sum, ← sum_add_distrib, map_add]; refine sle fun i _ => ?_
      --> i : ℕ;  x✝ : i < 204
      --> ⊢ ((ip (hw hZ a 0 i)) e + (ip (hw hZ a 0 i)) r) ^ 2 ≤ (1 + op s t 7) * ((ip (hw hZ a 0 i)) e * (ip (hw hZ a 0 i)) e) + (1 + 1 / op s t 7) * (ip (hw hZ a 0 i)) r ^ 2
      field_simp; /-> ⊢ … * op s t 7 ≤ (ip (hw hZ a 0 i)) e ^ 2 * op s t 7 * (1 + op s t 7) + (ip (hw hZ a 0 i)) r ^ 2 * (op s t 7 + 1) -/ linarith [sq_nonneg (op s t 7 * ip (hw hZ a 0 i) e - ip (hw hZ a 0 i) r)]
    grw [crude hZ a O]; rw [← kz, ← oc]; grw [this, w_perp H hs O ht hZ ha p]; apply le_of_eq; /-> ⊢ zn a * (((DD (oc s t)) (e + r)) (e + r) / op s t 4 + kz s t * ((1 + op s t 7) * … + (1 + 1 / op s t 7) * (op s t a * ((DD (oc s t)) r) r))) = zn a * (((DD (oc s t)) (e + r)) (e + r) / op s t 4) + (zn a * ∑ i ∈ range 204, (ip (hw hZ a 0 i)) e * (ip (hw hZ a 0 i)) e) * (kz s t * (1 + op s t 7)) + … -/ ring
  rw [show ∑ a ∈ range 4, zn a = 9 by norm_num [sum_range_succ, zn], (DD_sy _).ad, y0] at c
  --> c : (UU (e + r)) (e + r) ≤ 9 * ((((DD (oc s t)) e) e + 2 * 0 + ((DD (oc s t)) r) r) / op s t 4) + (K e) e * (kz s t * (1 + op s t 7)) + …
  have d := sd.cs (UB_le H hs) ε (u-e) (e+r)
  --> d : ((UU - UB s) (u - e + (e + r))) (u - e + (e + r)) ≤ (1 + op s t 5) * (((UU - UB s) (u - e)) (u - e) / op s t 5 + ((UU - UB s) (e + r)) (e + r))
  rw [show u-e+(e+r) = u+r by abel, sd.sb, show (UU - UB s) (e+r) (e+r) = UU (e+r) (e+r) - UB s (e+r) (e+r) from rfl, (UB_sy s).ad, UB_sy s e r] at d
  --> d : ((UU - UB s) (u + r)) (u + r) ≤ (1 + op s t 5) * ((((UU - UB s) u) u - 2 * ((UU - UB s) u) e + ((UU - UB s) e) e) / op s t 5 + ((UU (e + r)) (e + r) - (((UB s) e) e + 2 * ((UB s) r) e + ((UB s) r) r)))
  have m := mul_le_mul_of_nonneg_right (O.2.2.2.2.2.2.1 s hs t ht) (DD_pos (oc_pos H hs O ht) r)
  --> m : op s t 6 * ((DD (oc s t)) r) r ≤ (1 - ka s t - (1 + op s t 5) * (9 / op s t 4 + kz s t * (1 + 1 / op s t 7) * ∑ a ∈ range 4, zn a * op s t a)) * ((DD (oc s t)) r) r
  rw [← hL] at F ⊢
  --> F : … ≤ ((UU - UB s) u) e / op s t 5 + ((UB s) r) e
  --> ⊢ ((UU - UB s) (u + r)) (u + r) ≤ … + (1 + op s t 5) * (… - (((UU - UB s) u) e / op s t 5 + ((UB s) r) e))
  generalize UU - UB s = δ at *
  --> δ : BF TF;  sd : Sy δ;  hL : ∀ (v : TF), (δ u) v / op s t 5 + ((UB s) r) v = L v
  --> F : (((1 / op s t 5) • δ + (9 / op s t 4) • DD (oc s t) + (kz s t * (1 + op s t 7)) • K - UB s) e) e ≤ (δ u) e / op s t 5 + ((UB s) r) e
  --> d : (δ (u + r)) (u + r) ≤ (1 + op s t 5) * (((δ u) u - 2 * (δ u) e + (δ e) e) / op s t 5 + …)
  --> ⊢ (δ (u + r)) (u + r) ≤ … + (1 + op s t 5) * ((δ u) u / op s t 5 - ((UB s) r) r - ((δ u) e / op s t 5 + ((UB s) r) e))
  simp only [LinearMap.sub_apply, LinearMap.add_apply, LinearMap.smul_apply, smul_eq_mul] at F
  --> F : 1 / op s t 5 * (δ e) e + 9 / op s t 4 * ((DD (oc s t)) e) e + kz s t * (1 + op s t 7) * (K e) e - ((UB s) e) e ≤ (δ u) e / op s t 5 + ((UB s) r) e
  linear_combination d + m + (1 + op s t 5) * (F + c)
lemma D_low {r} (p : ∀ i < nn s, DD (oc s t) (et s i) r = 0) : TB s r r + ∑ i ∈ range (nn s), oc s t * co (et s) r i^2 +
    ∑ k ∈ range (nn s), (TB s r (vv s 9 k) + oc s t * ip (vv s 9 k) r)^2 ≤ DD (oc s t) r r := by
  have o := et_on H hs
  --> o : ON ip (nn s) (et s)
  have si := MB_sy (n := nn s) (η := et s) (A := fun i j => if i = j then oc s t else 0) (by simp [eq_comm])
  --> si : Sy (MB (nn s) (et s) fun i j => if i = j then oc s t else 0)
  have S := ((DD_sy (oc s t)).sub (TB_sy s)).sub si
  --> S : Sy (DD (oc s t) - TB s - MB (nn s) (et s) fun i j => if i = j then oc s t else 0)
  have := (J_fr H hs O (e := 4) (by omega) S fun i hi j hj => by simp [DM_eq H hs t i hi j hj, TB, MB_et o hi hj, DM, J0]; ring).le S (fun f => by
    --> f : TF  ⊢ 0 ≤ ((DD (oc s t) - TB s - MB (nn s) (et s) fun i j => if i = j then oc s t else 0) f) f
    have := mul_le_mul_of_nonneg_left (o.fr.le ip_sy ip_pos f) (oc_pos H hs O ht).le
    --> this : oc s t * ∑ i ∈ range (nn s), (ip (et s i)) f ^ 2 ≤ oc s t * (ip f) f
    simp only [LinearMap.sub_apply, MB_eq, bf_diag, DD_eq, ← mul_sum, co_eq]; linarith [TB_le H hs f]) r
  --> this : ∑ i ∈ range (nn s), ((DD (oc s t) - TB s - MB (nn s) (et s) fun i j => if i = j then oc s t else 0) (vv s (4 + 5) i)) r ^ 2 ≤ ((DD (oc s t) - TB s - MB (nn s) (et s) fun i j => if i = j then oc s t else 0) r) r
  simp only [LinearMap.sub_apply] at this
  --> this : ∑ x ∈ range (nn s), (((DD (oc s t)) (vv s (4 + 5) x)) r - ((TB s) (vv s (4 + 5) x)) r - ((MB (nn s) (et s) …) (vv s (4 + 5) x)) r) ^ 2 ≤ ((DD (oc s t)) r) r - ((TB s) r) r - ((MB (nn s) (et s) …) r) r
  rw [sc (g := fun k => (TB s r (vv s 9 k) + oc s t * ip (vv s 9 k) r)^2) fun k hk => by
    --> k : ℕ;  hk : k < nn s
    --> ⊢ (((DD (oc s t)) (vv s (4 + 5) k)) r - ((TB s) (vv s (4 + 5) k)) r - ((MB (nn s) (et s) fun i j => if i = j then oc s t else 0) (vv s (4 + 5) k)) r) ^ 2 = …
    rw [vv_eq hk, lc_0 p, si, MB_lc o, TB_sy, lc_l ip, bf, sc (g := fun i => oc s t * (VV s 9 k i * ip (et s i) r)) fun i hi => by simp [hi, co_eq]; ring, ← mul_sum]; ring, MB_eq, bf_diag] at this
  --> this : ∑ i ∈ range (nn s), (((TB s) r) (vv s 9 i) + oc s t * (ip (vv s 9 i)) r) ^ 2 ≤ ((DD (oc s t)) r) r - ((TB s) r) r - ∑ i ∈ range (nn s), oc s t * (co (et s)) r i ^ 2
  linarith
lemma one_body (f : TF) : bf (nM s) (nM s) (AA s t) (co (et s) f) (co (et s) f) - (1 - ka s t) * oc s t * ip f f +
    ka s t * kin (f - lc 4 (co (et s) f) (et s)) (f - lc 4 (co (et s) f) (et s)) ≤ hh f f := by
  have o := et_on H hs
  --> o : ON ip (nn s) (et s)
  have z := H.1 s hs
  --> z : na s ≤ Mg ∧ 4 ≤ Mg ∧ Mg ≤ nM s ∧ nM s ≤ nn s
  have n4 : 4 ≤ nn s := by omega
  have ε := O.1 s hs t ht 5 (by omega)
  --> ε : 0 < op s t 5
  obtain ⟨x, r, e, p⟩ := (DD_sy (oc s t)).proj (DD_pos (oc_pos H hs O ht)) (et s) (nn s) f
  --> x : ℕ → ℝ;  r : TF;  e : f = lc (nn s) x (et s) + r;  p : ∀ i < nn s, ((DD (oc s t)) (et s i)) r = 0
  have P := (psd_bf (O.2.2.2.2.2.2.2.1 s hs t ht) _).trans_eq (bf_two (x := x) (y := co (et s) r))
  --> P : 0 ≤ bf (nn s) (nn s) (PA s t) x x + bf (nn s) (nn s) (PB s t) x ((co (et s)) r) + bf (nn s) (nn s) (PC s t) ((co (et s)) r) ((co (et s)) r)
  have U := U_low H hs O ht p (lc (nn s) x (et s))
  --> U : ((UU - UB s) (lc (nn s) x (et s) + r)) (lc (nn s) x (et s) + r) ≤ (1 - ka s t - op s t 6) * ((DD (oc s t)) r) r + (1 + op s t 5) * (((UU - UB s) (lc (nn s) x (et s))) (lc (nn s) x (et s)) / op s t 5 - ((UB s) r) r - ∑ k ∈ range (nn s), (((UU - UB s) (lc (nn s) x (et s))) (vv s (t + 7) k) / op s t 5 + ((UB s) r) (vv s (t + 7) k)) ^ 2)
  have D := mul_le_mul_of_nonneg_left (D_low H hs O ht p) (O.1 s hs t ht 6 (by omega)).le
  --> D : op s t 6 * (((TB s) r) r + ∑ i ∈ range (nn s), oc s t * (co (et s)) r i ^ 2 + ∑ k ∈ range (nn s), (((TB s) r) (vv s 9 k) + oc s t * (ip (vv s 9 k)) r) ^ 2) ≤ op s t 6 * ((DD (oc s t)) r) r
  have cf (i) (hi : i < nn s) : co (et s) f i = (x + co (et s) r) i := by rw [e]; /-> ⊢ (co (et s)) (lc (nn s) x (et s) + r) i = (x + (co (et s)) r) i -/ simp [co_eq, o.coef hi]
  have Z {e k} (hk : k < nn s) (A : ℕ → ℕ → ℝ) (x : ℕ → ℝ) : ∑ i ∈ range (nn s), x i * (if i < nn s ∧ k < nn s then ∑ p ∈ range (k+1), VV s e k p * A i p else 0) = bf (nn s) (nn s) A x (VV s e k) := by
    rw [bf_row]; /-> ⊢ … = ∑ i ∈ range (nn s), x i * ∑ j ∈ range (nn s), VV s e k j * A i j -/ exact sc fun i hi => by rw [if_pos ⟨hi, hk⟩, VV_s hk]
  rw [← e, sc (g := fun k => 1/op s t 5^2 * (∑ i ∈ range (nn s), x i * Z0 s t i k)^2 + 2/op s t 5 * ((∑ i ∈ range (nn s), x i * Z0 s t i k) * ∑ i ∈ range (nn s), co (et s) r i * Z1 s t i k) + (∑ i ∈ range (nn s), co (et s) r i * Z1 s t i k)^2) fun k hk => by
    --> U : ((UU - UB s) f) f ≤ …;  k : ℕ;  hk : k < nn s
    --> ⊢ (((UU - UB s) (lc (nn s) x (et s))) (vv s (t + 7) k) / op s t 5 + ((UB s) r) (vv s (t + 7) k)) ^ 2 = 1 / op s t 5 ^ 2 * (∑ i ∈ range (nn s), x i * Z0 s t i k) ^ 2 + 2 / op s t 5 * ((∑ i ∈ range (nn s), x i * Z0 s t i k) * ∑ i ∈ range (nn s), (co (et s)) r i * Z1 s t i k) + (∑ i ∈ range (nn s), (co (et s)) r i * Z1 s t i k) ^ 2
    simp only [Z0, Z1, Z hk]; rw [vv_eq hk, lc_lc (dU_eq H hs), UB, MB_lc o]; ring, lc_lc (dU_eq H hs)] at U
  --> U : ((UU - UB s) f) f ≤ … + (1 + op s t 5) * (bf (nn s) (nn s) (dU s) x x / op s t 5 - ((UB s) r) r - ∑ i ∈ range (nn s), (1 / op s t 5 ^ 2 * (∑ i_1 ∈ range (nn s), x i_1 * Z0 s t i_1 i) ^ 2 + 2 / op s t 5 * ((∑ i_1 ∈ range (nn s), x i_1 * Z0 s t i_1 i) * ∑ i_1 ∈ range (nn s), (co (et s)) r i_1 * Z1 s t i_1 i) + (∑ i_1 ∈ range (nn s), (co (et s)) r i_1 * Z1 s t i_1 i) ^ 2))
  rw [sc (f := fun k => (TB s r (vv s 9 k) + _)^2) (g := fun k => (∑ i ∈ range (nn s), co (et s) r i * Z2 s t i k)^2) fun k hk => by
    --> k : ℕ;  hk : k < nn s
    --> ⊢ (((TB s) r) (vv s 9 k) + oc s t * (ip (vv s 9 k)) r) ^ 2 = (∑ i ∈ range (nn s), (co (et s)) r i * Z2 s t i k) ^ 2
    simp only [Z2, mul_add, sum_add_distrib, ZT, Z hk]; rw [vv_eq hk, TB, MB_lc o, lc_l, mul_sum]; congr 2; exact sc fun _ _ => by rw [co_eq]; ring] at D
  --> D : op s t 6 * (… + ∑ i ∈ range (nn s), (∑ i_1 ∈ range (nn s), (co (et s)) r i_1 * Z2 s t i_1 i) ^ 2) ≤ op s t 6 * ((DD (oc s t)) r) r
  have F := bf_cv (A := MF s t) cf cf
  --> F : bf (nn s) (nn s) (MF s t) ((co (et s)) f) ((co (et s)) f) = bf (nn s) (nn s) (MF s t) (x + (co (et s)) r) (x + (co (et s)) r)
  have X := bf_cv (A := MX s t) (n := nn s) (x := x) (fun _ _ => rfl) cf
  --> X : bf (nn s) (nn s) (MX s t) x ((co (et s)) f) = bf (nn s) (nn s) (MX s t) x (x + (co (et s)) r)
  simp only [← bB_eq, map_add, LinearMap.add_apply] at F X
  --> F : ((bB (nn s) (nn s) (MF s t)) ((co (et s)) f)) ((co (et s)) f) = ((bB (nn s) (nn s) (MF s t)) x) x + ((bB (nn s) (nn s) (MF s t)) ((co (et s)) r)) x + (((bB (nn s) (nn s) (MF s t)) x) ((co (et s)) r) + ((bB (nn s) (nn s) (MF s t)) ((co (et s)) r)) ((co (et s)) r))
  --> X : ((bB (nn s) (nn s) (MX s t)) x) ((co (et s)) f) = ((bB (nn s) (nn s) (MX s t)) x) x + ((bB (nn s) (nn s) (MX s t)) x) ((co (et s)) r)
  simp only [bB_eq] at F X
  --> F : bf (nn s) (nn s) (MF s t) ((co (et s)) f) ((co (et s)) f) = bf (nn s) (nn s) (MF s t) x x + bf (nn s) (nn s) (MF s t) ((co (et s)) r) x + (bf (nn s) (nn s) (MF s t) x ((co (et s)) r) + bf (nn s) (nn s) (MF s t) ((co (et s)) r) ((co (et s)) r))
  --> X : bf (nn s) (nn s) (MX s t) x ((co (et s)) f) = bf (nn s) (nn s) (MX s t) x x + bf (nn s) (nn s) (MX s t) x ((co (et s)) r)
  rw [bf_tr (x := co (et s) r) (y := x)] at F
  --> F : … = bf (nn s) (nn s) (MF s t) x x + bf (nn s) (nn s) (fun i j => MF s t j i) x ((co (et s)) r) + …
  conv_lhs at F => unfold MF; rw [bf_add, bf_add, bf_mul, bf_cut z.2.2.2 z.2.2.2, bf_cut n4 n4, bf_add, bf_diag, ← mul_sum,
    ← lc_lc (n := 4) (k := 4) fun i _ j _ => DM_eq H hs t i (by omega) j (by omega)]
  --> F : bf (nn s) (nn s) (Ub s) ((co (et s)) f) ((co (et s)) f) + bf (nM s) (nM s) (AA s t) ((co (et s)) f) ((co (et s)) f) + ka s t * (((DD (oc s t)) (lc 4 ((co (et s)) f) (et s))) (lc 4 ((co (et s)) f) (et s)) + oc s t * ∑ i ∈ range 4, (co (et s)) f i ^ 2) = …
  conv_lhs at X => unfold MX; rw [bf_mul, bf_cut le_rfl n4, ← lc_lc (k := 4) fun i hi j _ => DM_eq H hs t i hi j (by omega)]
  --> X : 2 * ka s t * ((DD (oc s t)) (lc (nn s) x (et s))) (lc 4 ((co (et s)) f) (et s)) = …
  unfold PA PB PC at P
  simp only [bf_add, bf_sub, bf_mul, bf_gram, bf_gr, bf_diag] at P
  have q1 : ip (lc 4 (co (et s) f) (et s)) f = ∑ i ∈ range 4, co (et s) f i^2 := by simp only [lc_l, sq, co_eq]
  have q2 : ip (lc 4 (co (et s) f) (et s)) (lc 4 (co (et s) f) (et s)) = ∑ i ∈ range 4, co (et s) f i^2 := by simp only [(o.mono n4).dot, sq]
  have q3 : DD (oc s t) (lc 4 (co (et s) f) (et s)) r = 0 := lc_0 fun i _ => p i (by omega)
  generalize lc 4 (co (et s) f) (et s) = q at *
  --> q : TF;  F : … + ka s t * (((DD (oc s t)) q) q + …) = …;  X : 2 * ka s t * … q = …
  --> q1 : (ip q) f = ∑ i ∈ range 4, (co (et s)) f i ^ 2
  --> q2 : (ip q) q = ∑ i ∈ range 4, (co (et s)) f i ^ 2;  q3 : ((DD (oc s t)) q) r = 0
  --> ⊢ … + ka s t * (kin (f - q)) (f - q) ≤ (hh f) f
  have d1 : DD (oc s t) f f = bf (nn s) (nn s) (DM s t) x x + DD (oc s t) r r := by rw [e, (DD_sy _).ad, lc_0 p, lc_lc (DM_eq H hs t)]; /-> ⊢ bf (nn s) (nn s) (DM s t) x x + 2 * 0 + ((DD (oc s t)) r) r = … -/ ring
  have d2 : DD (oc s t) f q = DD (oc s t) (lc (nn s) x (et s)) q := by rw [e, LinearMap.map_add₂, DD_sy _ r, q3, add_zero]
  simp only [sum_add_distrib, ← mul_sum, LinearMap.sub_apply, UB, MB_eq] at U
  --> U : (UU f) f - bf (nn s) (nn s) (Ub s) ((co (et s)) f) ((co (et s)) f) ≤ … + (1 + op s t 5) * (… - bf (nn s) (nn s) (Ub s) ((co (et s)) r) ((co (et s)) r) - (1 / op s t 5 ^ 2 * ∑ i ∈ range (nn s), … + 2 / op s t 5 * ∑ i ∈ range (nn s), … * … + ∑ x ∈ range (nn s), (∑ i ∈ range (nn s), (co (et s)) r i * Z1 s t i x) ^ 2))
  rw [TB, MB_eq] at D; rw [DD_eq] at d1 d2 F; rw [ip_sy f q, q1] at d2; rw [q2] at F
  --> D : op s t 6 * (bf (nn s) (nn s) (Tb s) ((co (et s)) r) ((co (et s)) r) + … + …) ≤ op s t 6 * ((DD (oc s t)) r) r
  --> F : … + ka s t * ((kin q) q + … + oc s t * ∑ i ∈ range 4, (co (et s)) f i ^ 2) = …
  --> d1 : (kin f) f + oc s t * (ip f) f = bf (nn s) (nn s) (DM s t) x x + ((DD (oc s t)) r) r
  --> d2 : (kin f) q + oc s t * ∑ i ∈ range 4, (co (et s)) f i ^ 2 = ((DD (oc s t)) (lc (nn s) x (et s))) q
  rw [kin_sy.sb, hh_eq]
  --> ⊢ … + ka s t * ((kin f) f - 2 * (kin f) q + (kin q) q) ≤ (kin f) f - (UU f) f
  linear_combination P + U + D + F - X - (1 - ka s t) * d1 - 2 * ka s t * d2 + bf (nn s) (nn s) (dU s) x x * mul_inv_cancel₀ ε.ne'
end SG
end
end

-- Module Den
section
noncomputable section
namespace SG
open QM Finset Filter Topology
open Real
variable {N up : ℕ}

instance : (volume : Measure (Config N)).IsNegInvariant := by
  exact Pi.isNegInvariant_volume (α := Space)
def XS (N : ℕ) : Submodule ℝ C(Config N, ℝ) := .span ℝ (Set.range fun l : Config N →L[ℝ] ℝ => ⟨fun x => rexp (l x), by fun_prop⟩)
lemma XS_dense (f : C(Config N, ℝ)) (R : ℝ) {ε : ℝ} (h : 0 < ε) : ∃ K ∈ XS N, ∀ x, ‖x‖ ≤ R → |K x - f x| ≤ ε := by
  let A := (XS N).toSubalgebra (Submodule.subset_span ⟨0, by ext; simp⟩) (fun x y hx hy => by
    --> x y : C(Config N, ℝ);  hx : x ∈ XS N;  hy : y ∈ XS N  ⊢ x * y ∈ XS N
    have := Submodule.mul_mem_mul hx hy
    --> this : x * y ∈ XS N * XS N
    rw [XS, Submodule.span_mul_span] at this
    --> this : x * y ∈ Submodule.span ℝ ((Set.range fun l => { toFun := fun x => rexp (l x), continuous_toFun := ⋯ }) * Set.range fun l => { toFun := fun x => rexp (l x), continuous_toFun := ⋯ })
    refine Submodule.span_mono ?_ this
    --> ⊢ ((Set.range fun l => { toFun := fun x => rexp (l x), continuous_toFun := ⋯ }) * Set.range fun l => { toFun := fun x => rexp (l x), continuous_toFun := ⋯ }) ⊆ Set.range fun l => { toFun := fun x => rexp (l x), continuous_toFun := ⋯ }
    rintro _ ⟨_, ⟨a, rfl⟩, _, ⟨b, rfl⟩, rfl⟩; /-> a b : Config N →L[ℝ] ℝ  ⊢ (fun x1 x2 => x1 * x2) ((fun l => …) a) ((fun l => …) b) ∈ … -/ exact ⟨a + b, by ext; /-> a✝ : Config N  ⊢ (… (a + b)) a✝ = ((fun x1 x2 => x1 * x2) (… a) ((fun l => …) b)) a✝ -/ simp [exp_add]⟩)
  have s : A.SeparatesPoints := fun x y hxy => by
    --> x y : Config N;  hxy : x ≠ y  ⊢ ∃ f ∈ (fun f => ⇑f) '' ↑A, f x ≠ f y
    obtain ⟨l, hl⟩ := SeparatingDual.exists_separating_of_ne (R := ℝ) hxy
    --> l : StrongDual ℝ (Config N);  hl : l x ≠ l y
    exact ⟨_, ⟨_, Submodule.subset_span ⟨l, rfl⟩, rfl⟩, by simpa using hl⟩
  obtain ⟨g, hg, e⟩ := ContinuousMap.exists_mem_subalgebra_near_continuous_of_isCompact_of_separatesPoints s f (isCompact_closedBall 0 R) h
  --> g : C(Config N, ℝ);  hg : g ∈ A;  e : ∀ x ∈ Metric.closedBall 0 R, ‖g x - f x‖ < ε
  exact ⟨g, hg, fun x hx => (e x (by simpa using hx)).le⟩

lemma XS_conv {F : Type} [NormedAddCommGroup F] [NormedSpace ℝ F] [CompleteSpace F] {g : Config N → F} (c : Continuous g) (s : HasCompactSupport g)
    (R : ℝ) {ε : ℝ} (h : 0 < ε) : ∃ K ∈ XS N, ∀ x, Integrable (fun t => K t • g (x - t)) ∧ (‖x‖ ≤ R → ‖(∫ t, K t • g (x - t)) - g x‖ ≤ ε) := by
  have I (K : C(Config N, ℝ)) (x) : Integrable (fun t => K t • g (x - t)) :=
    s.convolutionExists_right (ContinuousLinearMap.lsmul ℝ ℝ) K.2.locallyIntegrable c x
  obtain ⟨δ, d, hd⟩ := Metric.uniformContinuous_iff.1 (s.uniformContinuous_of_continuous c) _ (half_pos h)
  --> δ : ℝ;  d : δ > 0;  hd : ∀ ⦃a b : Config N⦄, dist a b < δ → dist (g a) (g b) < ε / 2
  let φ : ContDiffBump (0 : Config N) := ⟨δ/2, δ, half_pos d, half_lt_self d⟩
  obtain ⟨r, -, hr⟩ := s.exists_pos_le_norm
  --> r : ℝ;  hr : ∀ (x : Config N), r ≤ ‖x‖ → g x = 0
  have p : 0 ≤ ∫ t, ‖g t‖ := by positivity
  obtain ⟨K, hK, e⟩ := XS_dense ⟨φ.normed volume, φ.continuous_normed⟩ (R + r) (ε := ε/2/((∫ t, ‖g t‖) + 1)) (by positivity)
  --> K : C(Config N, ℝ);  hK : K ∈ XS N
  --> e : ∀ (x : Config N), ‖x‖ ≤ R + r → |K x - { toFun := φ.normed volume, continuous_toFun := ⋯ } x| ≤ ε / 2 / ((∫ (t : Config N), ‖g t‖) + 1)
  refine ⟨K, hK, fun x => ⟨I K x, fun hx => ?_⟩⟩
  --> x : Config N;  hx : ‖x‖ ≤ R  ⊢ ‖(∫ (t : Config N), K t • g (x - t)) - g x‖ ≤ ε
  have a : dist (∫ t, φ.normed volume t • g (x - t)) (g x) ≤ ε/2 := φ.dist_normed_convolution_le (μ := volume) (x₀ := x) c.aestronglyMeasurable fun y hy => (hd hy).le
  have b : dist (∫ t, K t • g (x - t)) (∫ t, φ.normed volume t • g (x - t)) ≤ ε/2 := by
    rw [dist_eq_norm, ← integral_sub (I K x) (by exact I ⟨φ.normed volume, φ.continuous_normed⟩ x)]
    --> ⊢ ‖∫ (a : Config N), K a • g (x - a) - φ.normed volume a • g (x - a)‖ ≤ ε / 2
    refine (norm_integral_le_of_norm_le (((c.integrable_of_hasCompactSupport s).norm.comp_sub_left x).const_mul (ε/2/((∫ t, ‖g t‖) + 1))) (.of_forall fun t => ?_)).trans ?_
    --> t : Config N
    --> ⊢ ‖K t • g (x - t) - φ.normed volume t • g (x - t)‖ ≤ ε / 2 / ((∫ (t : Config N), ‖g t‖) + 1) * ‖g (x - t)‖
    · rw [← sub_smul, norm_smul]
      --> ⊢ ‖K t - φ.normed volume t‖ * ‖g (x - t)‖ ≤ ε / 2 / ((∫ (t : Config N), ‖g t‖) + 1) * ‖g (x - t)‖
      by_cases q : r ≤ ‖x - t‖
      --> q : r ≤ ‖x - t‖
      · simp [hr _ q]
      --> q : ¬r ≤ ‖x - t‖
      · gcongr; apply e; have := norm_sub_norm_le t x; rw [norm_sub_rev] at this; /-> this : ‖t‖ - ‖x‖ ≤ ‖x - t‖  ⊢ ‖t‖ ≤ R + r -/ linarith
    --> ⊢ ∫ (x_1 : Config N), ε / 2 / ((∫ (t : Config N), ‖g t‖) + 1) * ‖g (x - x_1)‖ ∂volume ≤ ε / 2
    · rw [integral_const_mul, integral_sub_left_eq_self (fun t => ‖g t‖), div_mul_eq_mul_div, div_le_iff₀ (by positivity)]; /-> ⊢ ε / 2 * ∫ (x : Config N), ‖g x‖ ∂volume ≤ ε / 2 * ((∫ (t : Config N), ‖g t‖) + 1) -/ nlinarith
  rw [← dist_eq_norm]; /-> ⊢ dist (∫ (t : Config N), K t • g (x - t)) (g x) ≤ ε -/ linarith [dist_triangle (∫ t, K t • g (x - t)) (∫ t, φ.normed volume t • g (x - t)) (g x)]

lemma XS_c1 {ψ : Config N → ℝ} (t : Test ψ) (R : ℝ) {ε : ℝ} (h : 0 < ε) : ∃ P ∈ XS N, ∃ D : Config N → ℝ, ContDiff ℝ (⊤ : ℕ∞) D ∧ (∀ x, P x = ψ x + D x) ∧
    ∀ x, ‖x‖ ≤ R → |D x| ≤ ε ∧ ‖fderiv ℝ D x‖ ≤ ε := by
  have c := t.smooth.continuous
  --> c : Continuous ψ
  obtain ⟨K, hK, e⟩ := XS_conv (g := fun x => (ψ x, fderiv ℝ ψ x)) (c.prodMk (t.smooth.continuous_fderiv (by simp)))
    (t.compact.comp₂_left (m := Prod.mk) (t.compact.fderiv ℝ) rfl) R h
  --> K : C(Config N, ℝ);  hK : K ∈ XS N
  --> e : ∀ (x : Config N), Integrable (fun t => K t • (ψ (x - t), fderiv ℝ ψ (x - t))) volume ∧ (‖x‖ ≤ R → ‖(∫ (t : Config N), K t • (ψ (x - t), fderiv ℝ ψ (x - t))) - (ψ x, fderiv ℝ ψ x)‖ ≤ ε)
  have I (K : C(Config N, ℝ)) (x) : Integrable (fun t => K t * ψ (x - t)) :=
    t.compact.convolutionExists_right (ContinuousLinearMap.lsmul ℝ ℝ) K.2.locallyIntegrable c x
  obtain ⟨P, hP, eP⟩ : ∃ P ∈ XS N, ∀ x, P x = ∫ t, K t * ψ (x - t) := by
    clear e
    induction hK using Submodule.span_induction with
    | mem K hK =>
      --> hK : K ∈ Set.range fun l => { toFun := fun x => rexp (l x), continuous_toFun := ⋯ }
      obtain ⟨l, rfl⟩ := hK
      --> l : Config N →L[ℝ] ℝ
      --> ⊢ ∃ P ∈ XS N, ∀ (x : Config N), P x = ∫ (t : Config N), ((fun l => { toFun := fun x => rexp (l x), continuous_toFun := ⋯ }) l) t * ψ (x - t)
      refine ⟨_, Submodule.smul_mem _ (∫ t, rexp (-l t) * ψ t) (Submodule.subset_span ⟨l, rfl⟩), fun x => ?_⟩
      --> x : Config N
      --> ⊢ ((∫ (t : Config N), rexp (-l t) * ψ t) • … l) x = ∫ (t : Config N), ((fun l => { toFun := fun x => rexp (l x), continuous_toFun := ⋯ }) l) t * ψ (x - t)
      conv_rhs => rw [← integral_sub_left_eq_self _ _ x]
      --> ⊢ … = ∫ (x_1 : Config N), … (x - x_1) * ψ (x - (x - x_1)) ∂volume
      simp only [ContinuousMap.smul_apply, ContinuousMap.coe_mk, smul_eq_mul, ← integral_mul_const, sub_sub_cancel, map_sub, exp_sub, exp_neg]
      --> ⊢ ∫ (a : Config N), (rexp (l a))⁻¹ * ψ a * rexp (l x) = ∫ (x_1 : Config N), rexp (l x) / rexp (l x_1) * ψ x_1 ∂volume
      congr 1; ext; /-> ⊢ (rexp (l x✝))⁻¹ * ψ x✝ * rexp (l x) = rexp (l x) / rexp (l x✝) * ψ x✝ -/ ring
    --> ⊢ ∃ P ∈ XS N, ∀ (x : Config N), P x = ∫ (t : Config N), 0 t * ψ (x - t)
    | zero => exact ⟨0, zero_mem _, by simp⟩
    | add a b _ _ ha hb =>
      --> a b : C(Config N, ℝ)
      --> hx✝ : a ∈ Submodule.span ℝ (Set.range fun l => { toFun := fun x => rexp (l x), continuous_toFun := ⋯ })
      --> hy✝ : b ∈ Submodule.span ℝ (Set.range fun l => { toFun := fun x => rexp (l x), continuous_toFun := ⋯ })
      --> ha : ∃ P ∈ XS N, ∀ (x : Config N), P x = ∫ (t : Config N), a t * ψ (x - t)
      --> hb : ∃ P ∈ XS N, ∀ (x : Config N), P x = ∫ (t : Config N), b t * ψ (x - t)
      --> ⊢ ∃ P ∈ XS N, ∀ (x : Config N), P x = ∫ (t : Config N), (a + b) t * ψ (x - t)
      obtain ⟨P, hP, e⟩ := ha; obtain ⟨Q, hQ, f⟩ := hb
      --> P : C(Config N, ℝ);  hP : P ∈ XS N;  e : ∀ (x : Config N), P x = ∫ (t : Config N), a t * ψ (x - t)
      --> Q : C(Config N, ℝ);  hQ : Q ∈ XS N;  f : ∀ (x : Config N), Q x = ∫ (t : Config N), b t * ψ (x - t)
      exact ⟨_, add_mem hP hQ, fun x => by simp [add_mul, integral_add (I a x) (I b x), e, f]⟩
    | smul r a _ ha =>
      --> r : ℝ;  a : C(Config N, ℝ)
      --> hx✝ : a ∈ Submodule.span ℝ (Set.range fun l => { toFun := fun x => rexp (l x), continuous_toFun := ⋯ })
      --> ha : ∃ P ∈ XS N, ∀ (x : Config N), P x = ∫ (t : Config N), a t * ψ (x - t)
      --> ⊢ ∃ P ∈ XS N, ∀ (x : Config N), P x = ∫ (t : Config N), (r • a) t * ψ (x - t)
      obtain ⟨P, hP, e⟩ := ha
      --> P : C(Config N, ℝ);  hP : P ∈ XS N;  e : ∀ (x : Config N), P x = ∫ (t : Config N), a t * ψ (x - t)
      exact ⟨_, Submodule.smul_mem _ r hP, fun x => by simp [mul_assoc, integral_const_mul, e]⟩
  have li : LocallyIntegrable K volume := K.2.locallyIntegrable
  refine ⟨P, hP, MeasureTheory.convolution K ψ (ContinuousLinearMap.lsmul ℝ ℝ) volume - ψ, (t.compact.contDiff_convolution_right _ li t.smooth).sub t.smooth, fun x => by simp [eP, MeasureTheory.convolution], fun x hx => ?_⟩
  --> x : Config N;  hx : ‖x‖ ≤ R
  --> ⊢ |(MeasureTheory.convolution (⇑K) ψ (ContinuousLinearMap.lsmul ℝ ℝ) volume - ψ) x| ≤ ε ∧ ‖fderiv ℝ (MeasureTheory.convolution (⇑K) ψ (ContinuousLinearMap.lsmul ℝ ℝ) volume - ψ) x‖ ≤ ε
  have := norm_prod_le_iff.1 ((e x).2 hx)
  --> this : ‖((∫ (t : Config N), K t • (ψ (x - t), fderiv ℝ ψ (x - t))) - (ψ x, fderiv ℝ ψ x)).1‖ ≤ ε ∧ ‖((∫ (t : Config N), K t • (ψ (x - t), fderiv ℝ ψ (x - t))) - (ψ x, fderiv ℝ ψ x)).2‖ ≤ ε
  rw [Prod.fst_sub, Prod.snd_sub, fst_integral (e x).1, snd_integral (e x).1] at this
  --> this : ‖∫ (x_1 : Config N), (K x_1 • (ψ (x - x_1), fderiv ℝ ψ (x - x_1))).1 ∂volume - (ψ x, fderiv ℝ ψ x).1‖ ≤ ε ∧ ‖∫ (x_1 : Config N), (K x_1 • (ψ (x - x_1), fderiv ℝ ψ (x - x_1))).2 ∂volume - (ψ x, fderiv ℝ ψ x).2‖ ≤ ε
  refine ⟨this.1, ?_⟩
  --> ⊢ ‖fderiv ℝ (MeasureTheory.convolution (⇑K) ψ (ContinuousLinearMap.lsmul ℝ ℝ) volume - ψ) x‖ ≤ ε
  rw [((t.compact.hasFDerivAt_convolution_right (ContinuousLinearMap.lsmul ℝ ℝ) li (t.smooth.of_le (by simp)) x).sub (t.smooth.differentiable (by simp) x).hasFDerivAt).fderiv]
  --> ⊢ ‖MeasureTheory.convolution (⇑K) (fderiv ℝ ψ) (ContinuousLinearMap.precompR (Config N) (ContinuousLinearMap.lsmul ℝ ℝ)) volume x - fderiv ℝ ψ x‖ ≤ ε
  exact this.2

lemma conv0 {χ : Config N → ℝ} (hχ : Rapid χ) {R C : ℝ} (c : 0 ≤ C) (s : ∀ x, R < ‖x‖ → χ x = 0) {H : ℕ → Config N → ℝ} (m : ∀ n, Measurable (H n))
    (b : ∀ n x, ‖x‖ ≤ R → |H n x| ≤ 1/(n+1) * C) : Converges (fun n x => χ x * H n x) fun _ => 0 := by
  have k (n : ℕ) (x) : |χ x * H n x| ≤ |χ x| * (1/(n+1) * C) := by
    rw [abs_mul]; rcases le_or_gt ‖x‖ R with h | h
    --> h : ‖x‖ ≤ R  ⊢ |χ x| * |H n x| ≤ |χ x| * (1 / (↑n + 1) * C)
    · gcongr; /-> ⊢ |H n x| ≤ 1 / (↑n + 1) * C -/ exact b n x h
    --> h : R < ‖x‖  ⊢ |χ x| * |H n x| ≤ |χ x| * (1 / (↑n + 1) * C)
    · simp [s x h]
  refine ⟨fun n => hχ.1.mul (m n), fun j => ?_, .of_forall fun x => squeeze_zero_norm (fun n => k n x) (by
    --> x : Config N  ⊢ Tendsto (fun n => |χ x| * (1 / (↑n + 1) * C)) atTop (𝓝 0)
    simpa using ((tendsto_one_div_add_atTop_nhds_zero_nat (𝕜 := ℝ)).mul_const C).const_mul |χ x|)⟩
  --> j : ℕ  ⊢ ∃ C, ∀ (n : ℕ) (x : Config N), (1 + ‖x‖) ^ j * |χ x * H n x| ≤ C
  obtain ⟨B, hB⟩ := hχ.2 j
  --> B : ℝ;  hB : ∀ (x : Config N), (1 + ‖x‖) ^ j * |χ x| ≤ B
  refine ⟨B * (1 * C), fun n x => ?_⟩
  --> n : ℕ;  x : Config N  ⊢ (1 + ‖x‖) ^ j * |χ x * H n x| ≤ B * (1 * C)
  have : 1/((n:ℝ)+1) ≤ 1 := by rw [div_le_one (by positivity)]; /-> ⊢ 1 ≤ ↑n + 1 -/ simp
  calc _ ≤ (1+‖x‖)^j * (|χ x| * (1 * C)) := by grw [k, this]
    _ ≤ _ := by rw [← mul_assoc]; gcongr; /-> ⊢ (1 + ‖x‖) ^ j * |χ x| ≤ B -/ exact hB x

lemma pauli_perm {ψ : Config N → ℝ} (h : Pauli up ψ) (σ : Equiv.Perm (Fin N)) (k : ∀ i : Fin N, i.val < up ↔ (σ i).val < up) (x : Config N) :
    ((Equiv.Perm.sign σ : ℤ) : ℝ) * ψ (x ∘ σ.symm) = ψ x := by
  suffices ∀ x, ψ (x ∘ σ) = ((Equiv.Perm.sign σ : ℤ) : ℝ) * ψ x by rw [← this]; congr 1; ext i : 1; /-> this : ∀ (x : Fin N → Space), ψ (x ∘ ⇑σ) = ↑↑(Equiv.Perm.sign σ) * ψ x;  i : Fin N  ⊢ ((x ∘ ⇑(Equiv.symm σ)) ∘ ⇑σ) i = x i -/ simp
  clear x
  induction hn : σ.support.card using Nat.strong_induction_on generalizing σ with | _ n ih =>
  --> n : ℕ
  --> ih : ∀ m < n, ∀ (σ : Equiv.Perm (Fin N)), (∀ (i : Fin N), ↑i < up ↔ ↑(σ i) < up) → #σ.support = m → ∀ (x : Fin N → Space), ψ (x ∘ ⇑σ) = ↑↑(Equiv.Perm.sign σ) * ψ x
  --> hn : #σ.support = n
  intro x
  --> x : Fin N → Space
  by_cases e : ∀ i, σ i = i
  --> e : ∀ (i : Fin N), σ i = i
  · obtain rfl : σ = 1 := Equiv.ext e
    --> ⊢ ψ (x ∘ ⇑1) = ↑↑(Equiv.Perm.sign 1) * ψ x
    simp
  --> e : ¬∀ (i : Fin N), σ i = i
  obtain ⟨i, hi⟩ := not_forall.1 e
  --> i : Fin N;  hi : ¬σ i = i
  have := ih _ (hn ▸ Equiv.Perm.card_support_swap_mul hi) (Equiv.swap i (σ i) * σ) (fun j => by
    --> j : Fin N  ⊢ ↑j < up ↔ ↑((Equiv.swap i (σ i) * σ) j) < up
    have := k i; have := k j; simp only [Equiv.Perm.mul_apply, Equiv.swap_apply_def]; grind) rfl (x ∘ Equiv.swap i (σ i))
  --> this : ψ ((x ∘ ⇑(Equiv.swap i (σ i))) ∘ ⇑(Equiv.swap i (σ i) * σ)) = ↑↑(Equiv.Perm.sign (Equiv.swap i (σ i) * σ)) * ψ (x ∘ ⇑(Equiv.swap i (σ i)))
  rw [h i (σ i) (Ne.symm hi) (k i)] at this
  --> this : ψ ((x ∘ ⇑(Equiv.swap i (σ i))) ∘ ⇑(Equiv.swap i (σ i) * σ)) = ↑↑(Equiv.Perm.sign (Equiv.swap i (σ i) * σ)) * -ψ x
  simpa [Function.comp_def, Ne.symm hi] using this

def SL (N up : ℕ) : Submodule ℝ (Config N → ℝ) := .span ℝ (Set.range fun φ : Fin N → TF => slater up fun i => (φ i).f)

lemma SL_dense {ψ : Config N → ℝ} (t : Test ψ) (p : Pauli up ψ) : ∃ F, Approximates F ψ ∧ ∀ n, F n ∈ SL N up := by
  obtain ⟨r, r0, hr⟩ := t.compact.exists_pos_le_norm
  --> r : ℝ;  r0 : 0 < r;  hr : ∀ (x : Config N), r ≤ ‖x‖ → ψ x = 0
  let b : ContDiffBump (0 : Space) := ⟨r, r+1, r0, by simp⟩
  obtain ⟨χ, hχ⟩ : ∃ χ : Config N → ℝ, χ = fun x => ∏ i, b (x i) := ⟨_, rfl⟩
  have s (x : Config N) (h : r+1 < ‖x‖) : χ x = 0 := by
    obtain ⟨i, hi⟩ := not_forall.1 (mt (pi_norm_le_iff_of_nonneg (by positivity)).2 h.not_ge)
    --> i : Fin N;  hi : ¬‖x i‖ ≤ r + 1
    rw [hχ]; /-> ⊢ (fun x => ∏ i, ↑b (x i)) x = 0 -/ exact prod_eq_zero (mem_univ i) (b.zero_of_le_dist (by simpa using (not_le.1 hi).le))
  have tχ : Test χ := ⟨hχ ▸ contDiff_prod fun i _ => b.contDiff.comp (contDiff_apply ℝ _ i), .intro (isCompact_closedBall 0 (r+1)) fun x hx => s x (by simpa using hx)⟩
  have s' (v) (x : Config N) (h : r+1 < ‖x‖) : pd v χ x = 0 := by
    have : χ =ᶠ[𝓝 x] fun _ => 0 := ((isOpen_lt continuous_const continuous_norm).eventually_mem h).mono s
    --> this : χ =ᶠ[𝓝 x] fun x => 0
    simp [pd, this.fderiv_eq]
  have o (x) : χ x * ψ x = ψ x := by
    rcases le_or_gt r ‖x‖ with h | h
    --> h : r ≤ ‖x‖
    · simp [hr x h]
    --> h : ‖x‖ < r
    · rw [hχ]; dsimp only; /-> ⊢ (∏ i, ↑b (x i)) * ψ x = ψ x -/ rw [prod_eq_one fun i _ => b.one_of_mem_closedBall (by simpa using (norm_le_pi_norm x i).trans h.le), one_mul]
  choose P hP D sD e B using fun n : ℕ => XS_c1 t (r+1) (ε := 1/(n+1)) (by positivity)
  --> P : ℕ → C(Config N, ℝ);  hP : ∀ (n : ℕ), P n ∈ XS N;  D : ℕ → Config N → ℝ
  --> sD : ∀ (n : ℕ), ContDiff ℝ (↑⊤) (D n);  e : ∀ (n : ℕ) (x : Config N), (P n) x = ψ x + D n x
  --> B : ∀ (n : ℕ) (x : Config N), ‖x‖ ≤ r + 1 → |D n x| ≤ 1 / (↑n + 1) ∧ ‖fderiv ℝ (D n) x‖ ≤ 1 / (↑n + 1)
  let L (σ : Equiv.Perm (Fin N)) : Config N →L[ℝ] Config N := .pi fun i => .proj (σ.symm i)
  have nL (σ x) : ‖L σ x‖ ≤ ‖x‖ := (pi_norm_le_iff_of_nonneg (by positivity)).2 fun i => norm_le_pi_norm x _
  have cp : 0 < Slater.count N up := Slater.count_pos
  obtain ⟨a, ha⟩ : ∃ a : Equiv.Perm (Fin N) → ℝ, ∀ σ, a σ = ((Equiv.Perm.sign σ : ℤ) : ℝ) * Slater.keeps up σ / Slater.count N up := ⟨_, fun _ => rfl⟩
  have A (x) : ∑ σ, a σ * ψ (L σ x) = ψ x := by
    rw [← one_mul (ψ x), ← div_self cp.ne']; nth_rw 1 [Slater.count]; rw [sum_div, sum_mul]
    --> ⊢ ∑ σ, a σ * ψ ((L σ) x) = ∑ i, Slater.keeps up i / Slater.count N up * ψ x
    refine sum_congr rfl fun σ _ => ?_
    --> σ : Equiv.Perm (Fin N);  x✝ : σ ∈ univ
    --> ⊢ a σ * ψ ((L σ) x) = Slater.keeps up σ / Slater.count N up * ψ x
    by_cases k : ∀ i : Fin N, i.val < up ↔ (σ i).val < up
    --> k : ∀ (i : Fin N), ↑i < up ↔ ↑(σ i) < up
    · rw [← pauli_perm p σ k x, ha]; change _ * ψ (x ∘ σ.symm) = _; /-> ⊢ ↑↑(Equiv.Perm.sign σ) * Slater.keeps up σ / Slater.count N up * ψ (x ∘ ⇑(Equiv.symm σ)) = … * (↑↑(Equiv.Perm.sign σ) * ψ (x ∘ ⇑(Equiv.symm σ))) -/ ring
    --> k : ¬∀ (i : Fin N), ↑i < up ↔ ↑(σ i) < up
    · obtain ⟨i, hi⟩ := not_forall.1 k
      --> i : Fin N;  hi : ¬(↑i < up ↔ ↑(σ i) < up)
      have : Slater.keeps up σ = 0 := prod_eq_zero (mem_univ i) (if_neg hi)
      simp [ha, this]
  refine ⟨fun n x => ψ x + ∑ σ, a σ * (χ x * D n (L σ x)), ⟨fun n => ?_, t.trial, ?_, fun v => ?_⟩, fun n => ?_⟩
  --> n : ℕ  ⊢ Test fun x => ψ x + ∑ σ, a σ * (χ x * D n ((L σ) x))
  · have this (σ) : Test fun x => χ x * D n (L σ x) := ⟨tχ.smooth.mul ((sD n).comp (L σ).contDiff), tχ.compact.mul_right⟩
    exact t.add (Test.sum _ fun σ _ => (this σ).const_mul _)
  --> ⊢ Converges (fun n x => ψ x + ∑ σ, a σ * (χ x * D n ((L σ) x))) ψ
  · exact (t.trial.rapid.converges.add (Converges.sum univ fun σ _ => (conv0 tχ.trial.rapid zero_le_one s (H := fun n x => D n (L σ x))
      (fun n => ((sD n).continuous.comp (L σ).2).measurable) (fun n x h => by simpa using (B n _ ((nL σ x).trans h)).1)).const_mul (a σ))).congr (fun _ _ => rfl) (by simp)
  --> v : Config N  ⊢ Converges (fun n => pd v fun x => ψ x + ∑ σ, a σ * (χ x * D n ((L σ) x))) (pd v ψ)
  · refine ((Rapid.converges (f := pd v ψ) (by have := t.trial; fun_prop)).add (Converges.sum univ fun σ _ =>
      ((conv0 tχ.trial.rapid (norm_nonneg (L σ v)) s (H := fun n x => fderiv ℝ (D n) (L σ x) (L σ v))
        (fun n => (measurable_fderiv_apply_const ℝ _ _).comp (L σ).2.measurable) (fun n x h => ContinuousLinearMap.le_of_opNorm_le _ (B n _ ((nL σ x).trans h)).2 _)).add
      (conv0 (χ := pd v χ) (by have := tχ.trial; fun_prop) zero_le_one (s' v) (H := fun n x => D n (L σ x))
      (fun n => ((sD n).continuous.comp (L σ).2).measurable) (fun n x h => by simpa using (B n _ ((nL σ x).trans h)).1))).const_mul (a σ))).congr (fun n x => ?_) (by simp)
    --> n : ℕ;  x : Config N
    --> ⊢ pd v (fun x => …) x = pd v ψ x + ∑ a_1, a a_1 * (χ x * (fderiv ℝ (D n) ((L a_1) x)) ((L a_1) v) + pd v χ x * D n ((L a_1) x))
    have := (t.smooth.differentiable (by simp) x).hasFDerivAt.add (HasFDerivAt.fun_sum (u := univ) fun σ _ =>
      ((tχ.smooth.differentiable (by simp) x).hasFDerivAt.mul (((sD n).differentiable (by simp) _).hasFDerivAt.comp x (L σ).hasFDerivAt)).const_mul (a σ))
    --> this : HasFDerivAt (ψ + fun y => ∑ i, a i * (χ * D n ∘ ⇑(L i)) y) (fderiv ℝ ψ x + ∑ i, a i • (χ x • fderiv ℝ (D n) ((L i) x) ∘SL L i + (D n ∘ ⇑(L i)) x • fderiv ℝ χ x)) x
    refine (congrArg (· v) this.fderiv).trans ?_
    --> ⊢ (fderiv ℝ ψ x + ∑ i, a i • (χ x • fderiv ℝ (D n) ((L i) x) ∘SL L i + (D n ∘ ⇑(L i)) x • fderiv ℝ χ x)) v = …
    simp [pd, mul_add, mul_comm (D n _)]
  --> n : ℕ  ⊢ (fun n x => ψ x + ∑ σ, a σ * (χ x * D n ((L σ) x))) n ∈ SL N up
  · have : (fun x => ψ x + ∑ σ, a σ * (χ x * D n (L σ x))) = fun x => ∑ σ, a σ * (χ x * P n (L σ x)) := by
      ext x; /-> x : Config N  ⊢ ψ x + ∑ σ, a σ * (χ x * D n ((L σ) x)) = ∑ σ, a σ * (χ x * (P n) ((L σ) x)) -/ simp only [e, mul_add, sum_add_distrib, mul_left_comm (a _), ← mul_sum, A, o]
    dsimp only; rw [this]; have h := hP n; generalize P n = Q at h
    --> Q : C(Config N, ℝ);  h : Q ∈ XS N  ⊢ (fun x => ∑ σ, a σ * (χ x * Q ((L σ) x))) ∈ SL N up
    induction h using Submodule.span_induction with
    | mem K hK =>
      --> K : C(Config N, ℝ)
      --> hK : K ∈ Set.range fun l => { toFun := fun x => rexp (l x), continuous_toFun := ⋯ }
      --> ⊢ (fun x => ∑ σ, a σ * (χ x * K ((L σ) x))) ∈ SL N up
      obtain ⟨l, rfl⟩ := hK
      --> l : Config N →L[ℝ] ℝ
      --> ⊢ (fun x => ∑ σ, a σ * (χ x * ((fun l => { toFun := fun x => rexp (l x), continuous_toFun := ⋯ }) l) ((L σ) x))) ∈ SL N up
      let φ (i : Fin N) : TF := TF.mk (fun y => b y * rexp (l (Pi.single i y))) (Test.trial ⟨b.contDiff.mul (l.contDiff.comp (ContinuousLinearMap.single ℝ (fun _ : Fin N => Space) i).contDiff).exp, b.hasCompactSupport.mul_right⟩)
      convert (SL N up).smul_mem (√(Slater.count N up))⁻¹ (Submodule.subset_span ⟨φ, rfl⟩) using 1
      --> ⊢ … = (√(Slater.count N up))⁻¹ • (fun φ => slater up fun i => (φ i).f) φ
      ext x; simp only [Slater.expand, Pi.smul_apply, smul_eq_mul, mul_sum]
      --> x : Config N
      --> ⊢ ∑ x_1, a x_1 * (χ x * … ((L x_1) x)) = ∑ i, (√(Slater.count N up))⁻¹ * (Slater.sgn i * Slater.keeps up i / √(Slater.count N up) * ∏ i_1, (φ (i i_1)).f (x i_1))
      refine sum_congr rfl fun σ _ => ?_
      --> σ : Equiv.Perm (Fin N);  x✝ : σ ∈ univ
      --> ⊢ a σ * (χ x * … ((L σ) x)) = (√(Slater.count N up))⁻¹ * (Slater.sgn σ * Slater.keeps up σ / √(Slater.count N up) * ∏ i, (φ (σ i)).f (x i))
      have : l (L σ x) = ∑ i, l (Pi.single (σ i) (x i)) := by
        rw [← univ_sum_single (L σ x), map_sum, ← Equiv.sum_comp σ]; /-> ⊢ ∑ i, l (Pi.single (σ i) ((L σ) x (σ i))) = ∑ i, l (Pi.single (σ i) (x i)) -/ simp [L]
      simp only [φ, TF.mk_f, prod_mul_distrib, hχ, ContinuousMap.coe_mk, this, exp_sum, ha]
      --> ⊢ ↑↑(Equiv.Perm.sign σ) * Slater.keeps up σ / Slater.count N up * ((∏ i, ↑b (x i)) * ∏ x_1, rexp (l (Pi.single (σ x_1) (x x_1)))) = (√(Slater.count N up))⁻¹ * (… * ((∏ i, ↑b (x i)) * ∏ x_1, rexp (l (Pi.single (σ x_1) (x x_1)))))
      nth_rw 1 [← mul_self_sqrt cp.le]; unfold Slater.sgn; /-> ⊢ … / (√(Slater.count N up) * √(Slater.count N up)) * … = (√(Slater.count N up))⁻¹ * (↑↑(Equiv.Perm.sign σ) * Slater.keeps up σ / √(Slater.count N up) * …) -/ ring
    --> ⊢ (fun x => ∑ σ, a σ * (χ x * 0 ((L σ) x))) ∈ SL N up
    | zero => simp; /-> ⊢ (fun x => 0) ∈ SL N up -/ exact zero_mem _
    --> hχ : χ = fun x => ∏ i, ↑b✝ (x i)
    --> ha✝ : ∀ (σ : Equiv.Perm (Fin N)), a✝ σ = ↑↑(Equiv.Perm.sign σ) * Slater.keeps up σ / Slater.count N up
    --> A : ∀ (x : Config N), ∑ σ, a✝ σ * ψ ((L σ) x) = ψ x
    --> this : (fun x => ψ x + ∑ σ, a✝ σ * (χ x * D n ((L σ) x))) = fun x => ∑ σ, a✝ σ * (χ x * (P n) ((L σ) x))
    --> a b : C(Config N, ℝ)
    --> hx✝ : a ∈ Submodule.span ℝ (Set.range fun l => { toFun := fun x => rexp (l x), continuous_toFun := ⋯ })
    --> hy✝ : b ∈ Submodule.span ℝ (Set.range fun l => { toFun := fun x => rexp (l x), continuous_toFun := ⋯ })
    --> ha : (fun x => ∑ σ, a✝ σ * (χ x * a ((L σ) x))) ∈ SL N up
    --> hb : (fun x => ∑ σ, a✝ σ * (χ x * b ((L σ) x))) ∈ SL N up
    --> ⊢ (fun x => ∑ σ, a✝ σ * (χ x * (a + b) ((L σ) x))) ∈ SL N up
    | add a b _ _ ha hb => convert add_mem ha hb using 1; ext; /-> x✝ : Config N  ⊢ ∑ σ, a✝ σ * (χ x✝ * (a + b) ((L σ) x✝)) = ((fun x => ∑ σ, a✝ σ * (χ x * a ((L σ) x))) + fun x => ∑ σ, a✝ σ * (χ x * b ((L σ) x))) x✝ -/ simp [mul_add, sum_add_distrib]
    --> r0 : 0 < r✝;  hr : ∀ (x : Config N), r✝ ≤ ‖x‖ → ψ x = 0;  s : ∀ (x : Config N), r✝ + 1 < ‖x‖ → χ x = 0
    --> s' : ∀ (v x : Config N), r✝ + 1 < ‖x‖ → pd v χ x = 0
    --> B : ∀ (n : ℕ) (x : Config N), ‖x‖ ≤ r✝ + 1 → |D n x| ≤ 1 / (↑n + 1) ∧ ‖fderiv ℝ (D n) x‖ ≤ 1 / (↑n + 1)
    --> ha✝ : ∀ (σ : Equiv.Perm (Fin N)), a✝ σ = ↑↑(Equiv.Perm.sign σ) * Slater.keeps up σ / Slater.count N up
    --> A : ∀ (x : Config N), ∑ σ, a✝ σ * ψ ((L σ) x) = ψ x
    --> this : (fun x => ψ x + ∑ σ, a✝ σ * (χ x * D n ((L σ) x))) = fun x => ∑ σ, a✝ σ * (χ x * (P n) ((L σ) x))
    --> a : C(Config N, ℝ)
    --> hx✝ : a ∈ Submodule.span ℝ (Set.range fun l => { toFun := fun x => rexp (l x), continuous_toFun := ⋯ })
    --> ha : (fun x => ∑ σ, a✝ σ * (χ x * a ((L σ) x))) ∈ SL N up
    --> ⊢ (fun x => ∑ σ, a✝ σ * (χ x * (r • a) ((L σ) x))) ∈ SL N up
    | smul r a _ ha => convert Submodule.smul_mem _ r ha using 1; ext; /-> x✝ : Config N  ⊢ ∑ σ, a✝ σ * (χ x✝ * (r • a) ((L σ) x✝)) = (r • fun x => ∑ σ, a✝ σ * (χ x * a ((L σ) x))) x✝ -/ simp [mul_sum, mul_left_comm r]

lemma ip_def {f : TF} (h : ip f f = 0) : f = 0 := by
  rw [ip_eq, integral_eq_zero_iff_of_nonneg (fun x => mul_self_nonneg _) (f.ra.mul_slow f.ra.slow).integrable] at h
  --> h : (fun x => f.f x * f.f x) =ᵐ[volume] 0
  have := (Continuous.ae_eq_iff_eq volume (f.co.mul f.co) continuous_const).1 h
  --> this : f.f * f.f = fun x => Real.zero✝
  ext x; /-> x : Space  ⊢ f.f x = TF.f 0 x -/ exact mul_self_eq_zero.1 (congrFun this x)

lemma on_ext {k : ℕ} {b : ℕ → TF} (h : ON ip k b) (s : Finset TF) : ∃ n η, k ≤ n ∧ (∀ i < k, η i = b i) ∧ ON ip n η ∧ ∀ f ∈ s, ∃ c, f = lc n c η := by
  classical
  induction s using Finset.induction with
  --> ⊢ ∃ n η, k ≤ n ∧ (∀ i < k, η i = b i) ∧ ON ip n η ∧ ∀ f ∈ ∅, ∃ c, f = lc n c η
  | empty => exact ⟨k, b, le_rfl, by simp, h, by simp⟩
  | insert f s _ ih =>
    --> f : TF;  a✝ : f ∉ s
    --> ih : ∃ n η, k ≤ n ∧ (∀ i < k, η i = b i) ∧ ON ip n η ∧ ∀ f ∈ s, ∃ c, f = lc n c η
    --> ⊢ ∃ n η, k ≤ n ∧ (∀ i < k, η i = b i) ∧ ON ip n η ∧ ∀ f_1 ∈ insert f s, ∃ c, f_1 = lc n c η
    obtain ⟨n, η, l, e, o, sp⟩ := ih
    --> n : ℕ;  η : ℕ → TF;  l : k ≤ n;  e : ∀ i < k, η i = b i;  o : ON ip n η
    --> sp : ∀ f ∈ s, ∃ c, f = lc n c η
    obtain ⟨g, hg⟩ : ∃ g, g = f - lc n (fun i => ip (η i) f) η := ⟨_, rfl⟩
    have z (i) (hi : i < n) : ip (η i) g = 0 := by rw [hg, map_sub, o.coef hi, sub_self]
    rcases (ip_pos g).eq_or_lt with p | p
    --> p : 0 = (ip g) g
    · exact ⟨n, η, l, e, o, forall_mem_insert .. |>.2 ⟨⟨_, sub_eq_zero.1 (hg ▸ ip_def p.symm)⟩, sp⟩⟩
    --> p : 0 < (ip g) g
    obtain ⟨r, r0, hr⟩ : ∃ r > 0, ip g g = r * r := ⟨_, sqrt_pos.2 p, (mul_self_sqrt p.le).symm⟩
    have E (c : ℕ → ℝ) (t) : lc (n+1) (fun i => if i < n then c i else t) (fun i => if i < n then η i else r⁻¹ • g) = lc n c η + t • r⁻¹ • g := by
      rw [lc, sum_range_succ]; congr 1; /-> ⊢ (∑ x ∈ range n, (if x < n then c x else t) • if x < n then η x else r⁻¹ • g) = lc n c η -/ exact sc fun i hi => by simp [hi]
      --> ⊢ ((if n < n then c n else t) • if n < n then η n else r⁻¹ • g) = t • r⁻¹ • g
      simp
    refine ⟨n+1, fun i => if i < n then η i else r⁻¹ • g, by omega, fun i hi => by simp [hi.trans_le l, e i hi], fun i hi j hj => ?_,
      forall_mem_insert .. |>.2 ⟨⟨_, Eq.trans ?_ (E (fun i => ip (η i) f) r).symm⟩, fun f hf => (sp f hf).elim fun c hc => ⟨_, Eq.trans (by simp [hc]) (E c 0).symm⟩⟩⟩
    --> i : ℕ;  hi : i < n + 1;  j : ℕ;  hj : j < n + 1
    --> ⊢ (ip ((fun i => if i < n then η i else r⁻¹ • g) i)) ((fun i => if i < n then η i else r⁻¹ • g) j) = if i = j then 1 else 0
    · by_cases a : i < n <;> by_cases b : j < n <;> simp only [a, b, if_true, if_false]
      --> h : ON ip k b✝;  e : ∀ i < k, η i = b✝ i;  a : i < n;  b : j < n
      --> ⊢ (ip (η i)) (η j) = if i = j then 1 else 0
      · exact o i a j b
      --> h : ON ip k b✝;  e : ∀ i < k, η i = b✝ i;  a : i < n;  b : ¬j < n
      --> ⊢ (ip (η i)) (r⁻¹ • g) = if i = j then 1 else 0
      · simp [z i a]; /-> ⊢ ¬i = j -/ omega
      --> h : ON ip k b✝;  e : ∀ i < k, η i = b✝ i;  a : ¬i < n;  b : j < n
      --> ⊢ (ip (r⁻¹ • g)) (η j) = if i = j then 1 else 0
      · simp [ip_sy g, z j b]; omega
      --> h : ON ip k b✝;  e : ∀ i < k, η i = b✝ i;  a : ¬i < n;  b : ¬j < n
      --> ⊢ (ip (r⁻¹ • g)) (r⁻¹ • g) = if i = j then 1 else 0
      · rw [if_pos (by omega)]; simp [hr]; /-> ⊢ r⁻¹ * (r⁻¹ * (r * r)) = 1 -/ field_simp
    --> ⊢ f = lc n (fun i => (ip (η i)) f) η + r • r⁻¹ • g
    · rw [smul_inv_smul₀ r0.ne', hg]; /-> ⊢ f = lc n (fun i => (ip (η i)) f) η + (f - lc n (fun i => (ip (η i)) f) η) -/ abel

open CI
lemma SL_list {ψ : Config N → ℝ} (h : ψ ∈ SL N up) {k : ℕ} {b : ℕ → TF} (o : ON ip k b) : ∃ n η, k ≤ n ∧ (∀ i < k, η i = b i) ∧ ON ip n η ∧
    ψ ∈ Submodule.span ℝ (Set.range fun a : {a : Fin N → ℕ // CI.Lists (2*n) up (· % 2) a} => slater up fun i => (η (a.1 i / 2)).f) := by
  classical
  obtain ⟨c, rfl⟩ := Finsupp.mem_span_range_iff_exists_finsupp.1 h
  --> c : (Fin N → TF) →₀ ℝ;  h : (c.sum fun i a => a • slater up fun i_1 => (i i_1).f) ∈ SL N up
  --> ⊢ ∃ n η, k ≤ n ∧ (∀ i < k, η i = b i) ∧ ON ip n η ∧ (c.sum fun i a => a • slater up fun i_1 => (i i_1).f) ∈ …
  obtain ⟨n, η, l, e, o, sp⟩ := on_ext o (c.support.biUnion fun φ => univ.image φ)
  --> n : ℕ;  η : ℕ → TF;  l : k ≤ n;  e : ∀ i < k, η i = b i;  o : ON ip n η
  --> sp : ∀ f ∈ c.support.biUnion fun φ => image φ univ, ∃ c, f = lc n c η
  refine ⟨n, η, l, e, o, Submodule.sum_mem _ fun φ hφ => Submodule.smul_mem _ _ ?_⟩
  --> φ : Fin N → TF;  hφ : φ ∈ c.support
  --> ⊢ (slater up fun i => (φ i).f) ∈ Submodule.span ℝ (Set.range fun a => slater up fun i => (η (↑a i / 2)).f)
  choose d hd using fun i => sp (φ i) (mem_biUnion.2 ⟨φ, hφ, by simp⟩)
  --> d : Fin N → ℕ → ℝ;  hd : ∀ (i : Fin N), φ i = lc n (d i) η
  have : (slater up fun i => (φ i).f) = ∑ a ∈ Fintype.piFinset fun _ : Fin N => range n, (∏ i, d i (a i)) • slater up fun i => (η (a i)).f := by
    ext x; simp only [Slater.expand, Finset.sum_apply, Pi.smul_apply, smul_eq_mul, mul_sum]
    --> x : Config N
    --> ⊢ ∑ σ, Slater.sgn σ * Slater.keeps up σ / √(Slater.count N up) * ∏ i, (φ (σ i)).f (x i) = ∑ x_1 ∈ Fintype.piFinset fun x => range n, ∑ i, (∏ i, d i (x_1 i)) * (Slater.sgn i * Slater.keeps up i / √(Slater.count N up) * ∏ i_1, (η (x_1 (i i_1))).f (x i_1))
    rw [sum_comm]; refine sum_congr rfl fun σ _ => ?_
    --> σ : Equiv.Perm (Fin N);  x✝ : σ ∈ univ
    --> ⊢ … = ∑ x_1 ∈ Fintype.piFinset fun x => range n, (∏ i, d i (x_1 i)) * (Slater.sgn σ * Slater.keeps up σ / √(Slater.count N up) * ∏ i, (η (x_1 (σ i))).f (x i))
    have (f : Fin N → Space → ℝ) : ∏ i, f (σ i) (x i) = ∏ i, f i (x (σ.symm i)) := by rw [← Equiv.prod_comp σ.symm]; /-> ⊢ ∏ i, f (σ ((Equiv.symm σ) i)) (x ((Equiv.symm σ) i)) = ∏ i, f i (x ((Equiv.symm σ) i)) -/ simp
    simp only [this fun i => (φ i).f, fun a : Fin N → ℕ => this fun i => (η (a i)).f, mul_left_comm (∏ i, d i _), ← mul_sum, ← prod_mul_distrib]
    --> ⊢ … * ∏ i, (φ i).f (x ((Equiv.symm σ) i)) = … * ∑ i ∈ Fintype.piFinset fun x => range n, ∏ x_1, d x_1 (i x_1) * (η (i x_1)).f (x ((Equiv.symm σ) x_1))
    rw [← prod_univ_sum (fun _ => range n) fun i a => d i a * (η a).f (x (σ.symm i))]
    --> ⊢ … = … * ∏ i, ∑ j ∈ range n, d i j * (η j).f (x ((Equiv.symm σ) i))
    congr 2; ext i; /-> i : Fin N  ⊢ (φ i).f (x ((Equiv.symm σ) i)) = ∑ j ∈ range n, d i j * (η j).f (x ((Equiv.symm σ) i)) -/ simp [hd i, lc]
  --> this : (slater up fun i => (φ i).f) = ∑ a ∈ Fintype.piFinset fun x => range n, (∏ i, d i (a i)) • slater up fun i => (η (a i)).f
  rw [this]
  --> ⊢ (∑ a ∈ Fintype.piFinset fun x => range n, (∏ i, d i (a i)) • slater up fun i => (η (a i)).f) ∈ …
  refine Submodule.sum_mem _ fun a ha => Submodule.smul_mem _ _ (Submodule.subset_span ⟨⟨fun i => 2 * a i + if i.val < up then 0 else 1, fun i => ?_, fun i => ?_⟩, ?_⟩)
  --> a : Fin N → ℕ;  ha : a ∈ Fintype.piFinset fun x => range n;  i : Fin N
  --> ⊢ (fun i => 2 * a i + if ↑i < up then 0 else 1) i < 2 * n
  · have := mem_range.1 (Fintype.mem_piFinset.1 ha i); dsimp only; /-> this : a i < n  ⊢ (2 * a i + if ↑i < up then 0 else 1) < 2 * n -/ split_ifs <;> omega
  --> a : Fin N → ℕ;  ha : a ∈ Fintype.piFinset fun x => range n;  i : Fin N
  --> ⊢ (fun x => x % 2) ((fun i => 2 * a i + if ↑i < up then 0 else 1) i) = if ↑i < up then 0 else 1
  · dsimp only; /-> ⊢ (2 * a i + if ↑i < up then 0 else 1) % 2 = if ↑i < up then 0 else 1 -/ split_ifs <;> omega
  --> a : Fin N → ℕ;  ha : a ∈ Fintype.piFinset fun x => range n
  --> ⊢ (fun a => slater up fun i => (η (↑a i / 2)).f) ⟨fun i => 2 * a i + if ↑i < up then 0 else 1, ⋯⟩ = slater up fun i => (η (a i)).f
  · dsimp only; congr 1; ext i : 1; congr 2; /-> i : Fin N  ⊢ (2 * a i + if ↑i < up then 0 else 1) / 2 = a i -/ split_ifs <;> omega

def Sec (u : CI.Vec) (a b : ℕ) : Prop := ∀ A, u A ≠ 0 → ∑ p ∈ A, (1 - p%2) = a ∧ ∑ p ∈ A, p%2 = b
lemma ket_sum (a : Fin N → ℕ) (w : ℕ → ℕ) {A} (h : ket a A ≠ 0) : ∑ p ∈ A, w p = ∑ i, w (a i) := by
  induction N generalizing A with
  --> a : Fin 0 → ℕ
  | zero => obtain rfl : A = ∅ := by simpa [ket, basis, Pi.single_apply] using h
            --> ⊢ ∑ p ∈ ∅, w p = ∑ i, w (a i)
            simp
  | succ n ih =>
    --> n : ℕ;  ih : ∀ (a : Fin n → ℕ) {A : Finset ℕ}, ket a A ≠ 0 → ∑ p ∈ A, w p = ∑ i, w (a i)
    --> a : Fin (n + 1) → ℕ
    rw [ket, cre_apply] at h; split_ifs at h with m
    --> m : a 0 ∈ A;  h : phase (a 0) A * ket (Fin.tail a) (A.erase (a 0)) ≠ 0
    · rw [← add_sum_erase _ _ m, ih _ (right_ne_zero_of_mul h), Fin.sum_univ_succ]; /-> ⊢ w (a 0) + ∑ i, w (Fin.tail a i) = w (a 0) + ∑ i, w (a i.succ) -/ rfl
    --> m : a 0 ∉ A;  h : 0 ≠ 0
    · simp at h
def pv (n : ℕ) (η : ℕ → TF) (c : ℕ → ℕ → ℝ) : RF := ∑ p ∈ range n, ∑ q ∈ range n, c p q • tens (η p) (η q)
def El (n : ℕ) (η : ℕ → TF) (c : ℝ) (h : BF TF) (u v : CI.Vec) : ℝ := element (2*n) (· % 2) c (fun p q => h (η (p/2)) (η (q/2)))
  (fun p q r s => V2 (tens (η (p/2)) (η (r/2))) (tens (η (q/2)) (η (s/2)))) u v
lemma list_el {n : ℕ} {η : ℕ → TF} (o : ON ip n η) {nu : List (ℝ × Space)} {h : BF TF} (hh : ∀ a b : TF, form₁ (fun y => -(nu.map fun n => n.1 / ‖y - n.2‖).sum) a.f b.f = h a b)
    {ι : Type} (t : Finset ι) (c : ι → ℝ) (a : ι → Fin N → ℕ) (ha : ∀ i ∈ t, CI.Lists (2*n) up (· % 2) (a i))
    {ψ u} (hψ : ψ = fun x => ∑ i ∈ t, c i * slater up (fun k => (η (a i k / 2)).f) x) (hu : u = ∑ i ∈ t, c i • ket (a i)) :
    ∫ x, ψ x * ψ x = dot (2*n) u u ∧ form (molecule N up nu) ψ ψ = El n η (nuclearRepulsion nu) h u u := by
  have hb : SpinOrbitals (2*n) (· % 2) fun p => (η (p/2)).f := SpinOrbitals.interleave (φ := fun _ i => (η i).f) fun _ _ => ⟨fun i _ => (η i).tr, fun i hi j hj => by rw [← ip_eq, o i hi j hj]⟩
  have tr (i) : Trial (slater up (fun k => (η (a i k / 2)).f)) := trial_slater fun _ => TF.tr _
  subst hψ hu; constructor
  --> ⊢ ∫ (x : Config N), (fun x => ∑ i ∈ t, c i * slater up (fun k => (η (a i k / 2)).f) x) x * (fun x => ∑ i ∈ t, c i * slater up (fun k => (η (a i k / 2)).f) x) x = ((dot (2 * n)) (∑ i ∈ t, c i • ket (a i))) (∑ i ∈ t, c i • ket (a i))
  · simp only [sum_mul_sum, map_sum, LinearMap.sum_apply, map_smul, LinearMap.smul_apply, smul_eq_mul, mul_sum, mul_mul_mul_comm (c _) (slater _ _ _)]
    --> ⊢ ∫ (x : Config N), ∑ i ∈ t, (∑ i ∈ t, …) * (c i * …) = ∑ x ∈ t, ∑ i ∈ t, c x * (c i * ((dot (2 * n)) (ket (a i))) (ket (a x)))
    rw [integral_finset_sum _ fun i _ => Rapid.integrable (by fun_prop)]; refine sum_congr rfl fun i hi => ?_
    --> i : ι;  hi : i ∈ t
    --> ⊢ ∫ (a_1 : Config N), (∑ i ∈ t, c i * slater up (fun k => (η (a i k / 2)).f) a_1) * (c i * slater up (fun k => (η (a i k / 2)).f) a_1) = ∑ i_1 ∈ t, c i * (c i_1 * ((dot (2 * n)) (ket (a i_1))) (ket (a i)))
    simp only [sum_mul, mul_mul_mul_comm (c _) (slater _ _ _)]
    --> ⊢ ∫ (a_1 : Config N), ∑ x ∈ t, c x * c i * (slater up (fun k => (η (a x k / 2)).f) a_1 * …) = …
    rw [integral_finset_sum _ fun i _ => Rapid.integrable (by fun_prop)]; refine sum_congr rfl fun j hj => ?_
    --> j : ι;  hj : j ∈ t
    --> ⊢ ∫ (a_1 : Config N), c j * c i * (slater up (fun k => (η (a j k / 2)).f) a_1 * …) = c i * (c j * ((dot (2 * n)) (ket (a j))) (ket (a i)))
    have := element_ket elements_overlap hb (ha j hj) (ha i hi)
    --> this : ∫ (x : Config N), slater up (fun i => (η (a j i / 2)).f) x * slater up (fun i_1 => (η (a i i_1 / 2)).f) x = element (2 * n) (fun x => x % 2) 1 (fun p q => 0 (η (p / 2)).f (η (q / 2)).f) (fun p q r s => 0 ((η (p / 2)).f * (η (q / 2)).f) ((η (r / 2)).f * (η (s / 2)).f)) (ket (a j)) (ket (a i))
    rw [integral_const_mul, this]; simp [CI.element]; /-> ⊢ c j * c i * ((dot (2 * n)) (ket (a j))) (ket (a i)) = c i * (c j * ((dot (2 * n)) (ket (a j))) (ket (a i))) -/ ring
  --> ⊢ (form (molecule N up nu) (fun x => ∑ i ∈ t, c i * slater up (fun k => (η (a i k / 2)).f) x) fun x => ∑ i ∈ t, c i * slater up (fun k => (η (a i k / 2)).f) x) = El n η (nuclearRepulsion nu) h (∑ i ∈ t, c i • ket (a i)) (∑ i ∈ t, c i • ket (a i))
  · rw [form_sum_sum (Weight.molecule ..) _ _ _ _ (fun i _ => tr i) (fun i _ => tr i), El, element_sum]
    --> ⊢ ∑ i ∈ t, ∑ j ∈ t, c i * form (molecule N up nu) (slater up fun k => (η (a i k / 2)).f) (slater up fun k => (η (a j k / 2)).f) * c j = ∑ i ∈ t, ∑ j ∈ t, c i * element (2 * n) (fun x => x % 2) (nuclearRepulsion nu) (fun p q => (h (η (p / 2))) (η (q / 2))) (fun p q r s => (V2 ((tens (η (p / 2))) (η (r / 2)))) ((tens (η (q / 2))) (η (s / 2)))) (ket (a i)) (ket (a j)) * c j
    refine sum_congr rfl fun i hi => sum_congr rfl fun j hj => ?_
    --> i : ι;  hi : i ∈ t;  j : ι;  hj : j ∈ t
    --> ⊢ c i * form (molecule N up nu) (slater up fun k => (η (a i k / 2)).f) (slater up fun k => (η (a j k / 2)).f) * c j = c i * element (2 * n) (fun x => x % 2) (nuclearRepulsion nu) (fun p q => (h (η (p / 2))) (η (q / 2))) (fun p q r s => (V2 ((tens (η (p / 2))) (η (r / 2)))) ((tens (η (q / 2))) (η (s / 2)))) (ket (a i)) (ket (a j)) * c j
    rw [element_ket (elements_molecule N up nu) hb (ha i hi) (ha j hj)]; simp only [hh, V2_tens]; rfl

lemma atLeast_of {nu : List (ℝ × Space)} {h : BF TF} (hh : ∀ a b : TF, form₁ (fun y => -(nu.map fun n => n.1 / ‖y - n.2‖).sum) a.f b.f = h a b)
    {k : ℕ} {b : ℕ → TF} (o : ON ip k b) {E : ℝ} (H : ∀ n η, k ≤ n → (∀ i < k, η i = b i) → ON ip n η → ∀ u,
      Sec u (∑ i : Fin N, (1 - if i.val < up then 0 else 1)) (∑ i : Fin N, if i.val < up then 0 else 1) → E * dot (2*n) u u ≤ El n η (nuclearRepulsion nu) h u u) :
    AtLeast (molecule N up nu) E := by
  intro ψ t p
  --> ψ : (Fin N → Space) → ℝ;  t : Test ψ;  p : (molecule N up nu).Allowed ψ
  --> ⊢ E * ∫ (x : Fin N → Space), ψ x ^ 2 ≤ (molecule N up nu).energy ψ
  obtain ⟨F, a, s⟩ := SL_dense t p
  --> F : ℕ → Config N → ℝ;  a : Approximates F ψ;  s : ∀ (n : ℕ), F n ∈ SL N up
  have e : (molecule N up nu).energy ψ = form (molecule N up nu) ψ ψ := by simp only [Particles.energy, form, kinetic, sq]; /-> ⊢ ∫ (x : Fin N → Space), ∑ x_1, ∑ x_2, (fderiv ℝ ψ x) (Pi.single x_1 (EuclideanSpace.single x_2 1)) * (fderiv ℝ ψ x) (Pi.single x_1 (EuclideanSpace.single x_2 1)) / (2 * (molecule N up nu).mass x_1) + (molecule N up nu).potential x * (ψ x * ψ x) = ∫ (x : Config N), ∑ i, ∑ k, pd (unitOf i k) ψ x * pd (unitOf i k) ψ x / (2 * (molecule N up nu).mass i) + (molecule N up nu).potential x * (ψ x * ψ x) -/ rfl
  rw [e]; simp only [sq]
  --> ⊢ E * ∫ (x : Fin N → Space), ψ x * ψ x ≤ form (molecule N up nu) ψ ψ
  refine le_of_tendsto_of_tendsto' ((a.value.mul a.value).integral.const_mul E) (a.tendsto_form a (Weight.molecule up nu)) fun i => ?_
  --> i : ℕ  ⊢ E * ∫ (x : Config N), F i x * F i x ≤ form (molecule N up nu) (F i) (F i)
  obtain ⟨n, η, l, e, o, m⟩ := SL_list (s i) o
  --> n : ℕ;  η : ℕ → TF;  l : k ≤ n;  e : ∀ i < k, η i = b i;  o : ON ip n η
  --> m : F i ∈ Submodule.span ℝ (Set.range fun a => slater up fun i => (η (↑a i / 2)).f)
  obtain ⟨c, hc⟩ := Finsupp.mem_span_range_iff_exists_finsupp.1 m
  --> c : { a // CI.Lists (2 * n) up (fun x => x % 2) a } →₀ ℝ
  --> hc : (c.sum fun i a => a • slater up fun i_1 => (η (↑i i_1 / 2)).f) = F i
  obtain ⟨x, y⟩ := list_el o hh c.support c (fun a => a.1) (fun a _ => a.2) (ψ := F i) (by rw [← hc]; ext; simp [Finsupp.sum]) rfl
  --> x : ∫ (x : Config N), F i x * F i x = ((dot (2 * n)) (∑ i ∈ c.support, c i • ket ↑i)) (∑ i ∈ c.support, c i • ket ↑i)
  --> y : form (molecule N up nu) (F i) (F i) = El n η (nuclearRepulsion nu) h (∑ i ∈ c.support, c i • ket ↑i) (∑ i ∈ c.support, c i • ket ↑i)
  rw [x, y]; refine H n η l e o _ fun A hA => ?_
  --> A : Finset ℕ;  hA : (∑ i ∈ c.support, c i • ket ↑i) A ≠ 0
  --> ⊢ ∑ p ∈ A, (1 - p % 2) = ∑ i, (1 - if ↑i < up then 0 else 1) ∧ ∑ p ∈ A, p % 2 = ∑ i, if ↑i < up then 0 else 1
  rw [Finset.sum_apply] at hA
  --> hA : ∑ c_1 ∈ c.support, (c c_1 • ket ↑c_1) A ≠ 0
  obtain ⟨a, -, ha⟩ := exists_ne_zero_of_sum_ne_zero hA
  --> a : { a // CI.Lists (2 * n) up (fun x => x % 2) a };  ha : (c a • ket ↑a) A ≠ 0
  have := a.2.2; dsimp only at this
  --> this : ∀ (i : Fin N), ↑a i % 2 = if ↑i < up then 0 else 1
  simp only [ket_sum a.1 _ (right_ne_zero_of_mul ha), this, and_self]

lemma s2n (n : ℕ) (f : ℕ → ℝ) : ∑ p ∈ range (2*n), f p = ∑ s ∈ range 2, ∑ i ∈ range n, f (2*i+s) := by
  rw [mul_comm, sprod, sum_comm]; simp only [mul_comm]
lemma s2s (n : ℕ) (f : ℕ → ℕ → ℝ) : ∑ p ∈ range (2*n), ∑ q ∈ range (2*n), (if p%2 = q%2 then f p q else 0) = ∑ s ∈ range 2, ∑ i ∈ range n, ∑ j ∈ range n, f (2*i+s) (2*j+s) := by
  simp [s2n, sum_range_succ]
lemma El_eq (n η c h u) : El n η c h u u = c * dot (2*n) u u + (∑ s ∈ range 2, ∑ S ∈ (range (2*n)).powerset, h (lc n (fun i => ann (2*i+s) u S) η) (lc n (fun i => ann (2*i+s) u S) η))
    + (∑ s ∈ range 2, ∑ t ∈ range 2, ∑ S ∈ (range (2*n)).powerset, V2 (pv n η fun p q => ann (2*q+t) (ann (2*p+s) u) S) (pv n η fun p q => ann (2*q+t) (ann (2*p+s) u) S)) / 2 := by
  have d {s} (h : s < 2) (i : ℕ) : (2*i+s)/2 = i := by omega
  unfold El CI.element
  simp only [ite_and, ite_mul, zero_mul, sum_ite_irrel, sum_const_zero, s2s]
  congr 2
  --> ⊢ ∑ s ∈ range 2, ∑ i ∈ range n, ∑ j ∈ range n, (h (η ((2 * i + s) / 2))) (η ((2 * j + s) / 2)) * ((dot (2 * n)) ((ann (2 * i + s)) u)) ((ann (2 * j + s)) u) = …
  · refine sc fun s hs => ?_
    --> s : ℕ;  hs : s < 2
    --> ⊢ ∑ i ∈ range n, ∑ j ∈ range n, (h (η ((2 * i + s) / 2))) (η ((2 * j + s) / 2)) * ((dot (2 * n)) ((ann (2 * i + s)) u)) ((ann (2 * j + s)) u) = ∑ S ∈ (range (2 * n)).powerset, (h (lc n (fun i => (ann (2 * i + s)) u S) η)) (lc n (fun i => (ann (2 * i + s)) u S) η)
    simp only [d hs, lc_lc fun _ _ _ _ => rfl, bf, dot_apply, mul_sum]
    --> ⊢ ∑ x ∈ range n, ∑ x_1 ∈ range n, ∑ i ∈ (range (2 * n)).powerset, (h (η x)) (η x_1) * ((ann (2 * x + s)) u i * (ann (2 * x_1 + s)) u i) = ∑ x ∈ (range (2 * n)).powerset, ∑ x_1 ∈ range n, ∑ x_2 ∈ range n, (ann (2 * x_1 + s)) u x * (h (η x_1)) (η x_2) * (ann (2 * x_2 + s)) u x
    rw [sum_comm (s := powerset _)]; refine sc fun i _ => ?_
    --> i : ℕ;  x✝ : i < n
    --> ⊢ ∑ x ∈ range n, ∑ i_1 ∈ (range (2 * n)).powerset, (h (η i)) (η x) * ((ann (2 * i + s)) u i_1 * (ann (2 * x + s)) u i_1) = ∑ x ∈ (range (2 * n)).powerset, ∑ x_1 ∈ range n, (ann (2 * i + s)) u x * (h (η i)) (η x_1) * (ann (2 * x_1 + s)) u x
    rw [sum_comm (s := powerset _)]; /-> ⊢ … = ∑ y ∈ range n, ∑ x ∈ (range (2 * n)).powerset, (ann (2 * i + s)) u x * (h (η i)) (η y) * (ann (2 * y + s)) u x -/ exact sc fun j _ => sum_congr rfl fun _ _ => by ring
  --> ⊢ ∑ s ∈ range 2, ∑ i ∈ range n, ∑ j ∈ range n, ∑ s_1 ∈ range 2, ∑ i_1 ∈ range n, ∑ j_1 ∈ range n, (V2 ((tens (η ((2 * i + s) / 2))) (η ((2 * i_1 + s_1) / 2)))) ((tens (η ((2 * j + s) / 2))) (η ((2 * j_1 + s_1) / 2))) * ((dot (2 * n)) ((ann (2 * i_1 + s_1)) ((ann (2 * i + s)) u))) ((ann (2 * j_1 + s_1)) ((ann (2 * j + s)) u)) = ∑ s ∈ range 2, …
  · refine sc fun s hs => ?_
    --> s : ℕ;  hs : s < 2  ⊢ (long)
    simp only [sum_comm (s := range n) (t := range 2)]; refine sc fun t ht => ?_
    --> t : ℕ;  ht : t < 2
    --> ⊢ ∑ x ∈ range n, ∑ x_1 ∈ range n, ∑ i ∈ range n, ∑ j ∈ range n, (V2 ((tens (η ((2 * x + s) / 2))) (η ((2 * i + t) / 2)))) ((tens (η ((2 * x_1 + s) / 2))) (η ((2 * j + t) / 2))) * ((dot (2 * n)) ((ann (2 * i + t)) ((ann (2 * x + s)) u))) ((ann (2 * j + t)) ((ann (2 * x_1 + s)) u)) = …
    simp only [d hs, d ht, pv, dot_apply, mul_sum, LinearMap.map_sum₂]
    simp only [map_sum, sum_comm (s := powerset _) (t := range n)]
    refine sc fun p _ => ?_
    --> p : ℕ;  x✝ : p < n  ⊢ (long)
    rw [sum_comm]; refine sc fun q _ => sc fun r _ => sc fun x _ => sum_congr rfl fun S _ => ?_
    --> q : ℕ;  x✝³ : q < n;  r : ℕ;  x✝² : r < n;  x : ℕ;  x✝¹ : x < n;  S : Finset ℕ
    --> x✝ : S ∈ (range (2 * n)).powerset
    --> ⊢ (V2 ((tens (η p)) (η q))) ((tens (η r)) (η x)) * (… * (ann (2 * x + t)) ((ann (2 * r + s)) u) S) = (V2 (… • (tens (η p)) (η q))) ((ann (2 * x + t)) ((ann (2 * r + s)) u) S • (tens (η r)) (η x))
    simp only [map_smul, LinearMap.smul_apply, smul_eq_mul]; /-> ⊢ … = … * ((ann (2 * q + t)) ((ann (2 * p + s)) u) S * (V2 ((tens (η p)) (η q))) ((tens (η r)) (η x))) -/ ring
end SG
end
end

-- Module Two
def Two.Facts : Prop :=
  ((0 : ℝ) < (Numerics.«dl» (0 : ℕ))) ∧
  (∀ «s» : ℕ, «s» < (2 : ℕ) → ((Numerics.«ng» ≤ (Numerics.«nT» «s»)) ∧ (∀ «x» : ℕ, «x» < (2 : ℕ) → (∀ «a» : ℕ, «a» < ((Numerics.«nT» «s») - Numerics.«ng») → ((Numerics.«tP» «s» «x» (Numerics.«ng» + «a»)) < Numerics.«Mg»))))) ∧
  (∀ «s» : ℕ, «s» < (2 : ℕ) → (∀ «z» : ℕ, «z» < (2 : ℕ) → (Numerics.psd ((4 : ℕ) * (Numerics.«nv» «s»)) fun «i» «k» : ℕ => (Numerics.«RP» «s» ((1 : ℝ) - ((2 : ℝ) * ((Nat.cast «z» : ℝ)))) («i» / (Numerics.«nv» «s»)) («i» % (Numerics.«nv» «s»)) («k» / (Numerics.«nv» «s»)) («k» % (Numerics.«nv» «s»)))))) ∧
  True
section
noncomputable section
namespace SG
open QM Finset Numerics
open Real set_option maxHeartbeats 100000

def pq (n k : ℕ) (b b' : ℕ → TF) (c : ℕ → ℕ → ℝ) : RF := ∑ j ∈ range n, ∑ a ∈ range k, c j a • tens (b j) (b' a)
lemma pv_pq (n b c) : pv n b c = pq n n b b c := rfl
lemma pq_r {n k b b' c} (L : RF →ₗ[ℝ] ℝ) : L (pq n k b b' c) = ∑ j ∈ range n, ∑ a ∈ range k, c j a * L (tens (b j) (b' a)) := by simp [pq]
lemma pq_l {n k b b' c} (B : BF RF) (v) : B (pq n k b b' c) v = ∑ j ∈ range n, ∑ a ∈ range k, c j a * B (tens (b j) (b' a)) v := pq_r (B.flip v)
lemma I2_sy : Sy I2 := w2_sy _ _
lemma tC_nn (a) : 0 ≤ tC a := by unfold tC; /-> ⊢ 0 ≤ if a < ng then rexp (gcl a) else 0 -/ positivity
lemma tC_pos {a} (h : a < ng) : 0 < tC a := by rw [tC, if_pos h]; /-> ⊢ 0 < rexp (gcl a) -/ positivity
def sx (x : ℕ) : RF →ₗ[ℝ] RF := if x = 0 then LinearMap.id else sw
def sg (E : ℕ → RF) (e : ℕ) : RF := E e + sw (E (ex 1 e))
def cv (ψ : ℕ → ℕ → ℝ) (e : ℕ) := ψ (e/4) (e%4)
lemma cv_fl {V : Type} [AddCommGroup V] [Module ℝ V] (ψ) (E : ℕ → V) : ∑ e ∈ range 16, cv ψ e • E (ex 1 e) = ∑ e ∈ range 16, cv (flip ψ) e • E e := by
  simp [sum_range_succ, cv, flip, ex]; abel
lemma sg_lc (E ψ) : lc 16 (cv ψ) (sg E) = lc 16 (cv ψ) E + sw (lc 16 (cv (flip ψ)) E) := by
  simp only [lc, ← cv_fl ψ E, sg, smul_add, sum_add_distrib, map_sum, map_smul]
section
variable (s : ℕ)
def G0 (p : ℕ) : Gs := GG (og s + p)
def FX (x a : ℕ) : RF := gem (G0 s (tA s x a)) (G0 s (tA s (1-x) a)) (tC a) (tC_nn a)
def eT (e : ℕ) : RF := lc (nT s) (Ct s e) (FX s 0)
def eO (e : ℕ) : RF := pq 4 (nM s) (et s) (et s) (Co s e)
def gA (e : ℕ) : RF := lc ng (aa s e) (FX s 0)
def gE (e : ℕ) : RF := sg (eT s) e + sg (eO s) e
def gK (e : ℕ) : RF := gA s e + pv Mg (et s) (GT s e)
def gP (x e : ℕ) : RF := pv Mg (et s) (GV s x e)
def WW := pq 4 (nv s) (et s) fun a => et s (4+a)
def UG (t i : ℕ) : Gs := ⟨uw s t i, us s t i, uc s t i, by have := tC_nn t; simp only [us, ps, gs]; /-> this : 0 ≤ tC t  ⊢ 0 < rexp (gl (gi s t)) * (1 / tC t + rexp (gl (gi s t)) * rexp (gl (og s + i)) / (rexp (gl (gi s t)) + rexp (gl (og s + i)))) / (rexp (gl (gi s t)) + (1 / tC t + rexp (gl (gi s t)) * rexp (gl (og s + i)) / (rexp (gl (gi s t)) + rexp (gl (og s + i))))) -/ positivity⟩
def uF (j t : ℕ) : TF := lc (na s) (CC s j) fun i => (UG s t i).t
end
variable {s : ℕ}
lemma lc_ad {n c} (A B : ℕ → RF) : lc n c (fun e => A e + B e) = lc n c A + lc n c B := by simp [lc, sum_add_distrib]
lemma sw_FX (a) : sw (FX s 0 a) = FX s 1 a := sw_gem ..
lemma sgT (L : RF →ₗ[ℝ] ℝ) (e) : L (sg (eT s) e) = ∑ x ∈ range 2, ∑ b ∈ range (nT s), Ct s (ex x e) b * L (FX s x b) := by
  simp [sg, eT, lc, sum_range_succ, sw_FX, ex]
lemma sgO (L : RF →ₗ[ℝ] ℝ) (e) : L (sg (eO s) e) = ∑ x ∈ range 2, ∑ l ∈ range 4, ∑ b ∈ range (nM s), Co s (ex x e) l b * L (sx x (tens (et s l) (et s b))) := by
  rw [sum_range_succ, sum_range_one]; /-> ⊢ L (sg (eO s) e) = ∑ l ∈ range 4, ∑ b ∈ range (nM s), Co s (ex 0 e) l b * L ((sx 0) ((tens (et s l)) (et s b))) + ∑ l ∈ range 4, ∑ b ∈ range (nM s), Co s (ex 1 e) l b * L ((sx 1) ((tens (et s l)) (et s b))) -/ simp [sg, eO, pq, sx, ex]
lemma KC_eq (p q a b c hc e he) : R2 (gem (G0 s p) (G0 s q) c hc) (gem (G0 s a) (G0 s b) e he) = KC s (c+e) p q a b := R2_gem ..
lemma KK_eq (p q a b) : R2 (tens (PG s p) (PG s q)) (tens (PG s a) (PG s b)) = KK s p q a b := R2_g ..
lemma KC_0 (p q a b) : KC s (0+0) p q a b = KK s p q a b := by rw [← KC_eq _ _ _ _ 0 le_rfl 0 le_rfl, gem_0, gem_0, ← KK_eq]; /-> ⊢ (R2 ((tens (G0 s p).t) (G0 s q).t)) ((tens (G0 s a).t) (G0 s b).t) = (R2 ((tens (PG s p)) (PG s q))) ((tens (PG s a)) (PG s b)) -/ rfl
lemma RT0_eq {x a b} (ha : a < nT s) (hb : b ≤ a) : RT0 s x a b = R2 (FX s 0 a) (FX s x b) := by
  rw [RT0, if_pos ⟨ha, hb⟩, FX, FX, KC_eq]; split_ifs with h
  --> h : b < ng
  --> ⊢ KC s (tC a + tC b) (tA s 0 a) (tA s 1 a) (tA s x b) (tA s (1 - x) b) = KC s (tC a + tC b) (tA s 0 a) (tA s (1 - 0) a) (tA s x b) (tA s (1 - x) b)
  · rfl
  --> h : ¬b < ng
  --> ⊢ KK s (tA s 0 a) (tA s 1 a) (tA s x b) (tA s (1 - x) b) = KC s (tC a + tC b) (tA s 0 a) (tA s (1 - 0) a) (tA s x b) (tA s (1 - x) b)
  · rw [tC, if_neg (by omega), tC, if_neg h, KC_0]
lemma RTg_eq {e a} (ha : a < nT s) : RTg s a e = R2 (FX s 0 a) (sg (eT s) e) := by
  rw [sgT]; refine sc fun x hx => sc fun b hb => congrArg _ (sy_eq (A := RT0 s x) (fun a b => R2 (FX s 0 a) (FX s x b)) (fun a b => ?_) (fun a ha b => RT0_eq ha) ha hb)
  --> ha : a✝ < nT s;  x : ℕ;  hx : x < 2;  hb : b✝ < nT s;  b : ℕ
  --> ⊢ (R2 (FX s 0 a)) (FX s x b) = (R2 (FX s 0 b)) (FX s x a)
  interval_cases x
  --> hx : 0 < 2  ⊢ (R2 (FX s 0 a)) (FX s 0 b) = (R2 (FX s 0 b)) (FX s 0 a)
  · exact R2_sy _ _
  --> hx : 1 < 2  ⊢ (R2 (FX s 0 a)) (FX s 1 b) = (R2 (FX s 0 b)) (FX s 1 a)
  · simp only [← sw_FX]; /-> ⊢ (R2 (FX s 0 a)) (sw (FX s 0 b)) = (R2 (FX s 0 b)) (sw (FX s 0 a)) -/ rw [← R2_sw, R2_sy]
lemma tr_et (B : BF RF) (f a v) : B (tens f (et s a)) v = ∑ p ∈ range (rl s a), CC s a p * B (tens f (PG s p)) v := by simp [et, lc]
lemma tl_et (B : BF RF) {j} (h : j < 4) (f v) : B (tens (et s j) f) v = ∑ p ∈ range (na s), CC s j p * B (tens (PG s p) f) v := by simp [et, lc, rl, h]
lemma OO_eq {x p q i k} (hp : p < nM s) (hq : q < nM s) (hi : i < na s) (hk : k < na s) : OO s x p q i k = R2 (tens (PG s i) (PG s p)) (sx x (tens (PG s k) (PG s q))) := by
  have a (p q a b) : KK s p q a b = KK s a q p b := by simp only [← KK_eq, R2, w2_eq, tens_f]; congr 1; ext; /-> x✝ : Space × Space  ⊢ ‖x✝.1 - x✝.2‖ * ((PG s p).f x✝.1 * (PG s q).f x✝.2 * ((PG s a).f x✝.1 * (PG s b).f x✝.2)) = ‖x✝.1 - x✝.2‖ * ((PG s a).f x✝.1 * (PG s q).f x✝.2 * ((PG s p).f x✝.1 * (PG s b).f x✝.2)) -/ ring
  have b (p q a b) : KK s p q a b = KK s q p b a := by simp only [← KK_eq]; /-> ⊢ (R2 ((tens (PG s p)) (PG s q))) ((tens (PG s a)) (PG s b)) = (R2 ((tens (PG s q)) (PG s p))) ((tens (PG s b)) (PG s a)) -/ rw [← sw_tens, R2_sw, sw_tens]
  have c (p q a b) : KK s p q a b = KK s a b p q := by simp only [← KK_eq]; /-> ⊢ (R2 ((tens (PG s p)) (PG s q))) ((tens (PG s a)) (PG s b)) = (R2 ((tens (PG s a)) (PG s b))) ((tens (PG s p)) (PG s q)) -/ exact R2_sy _ _
  simp only [OO, OOa, OO0, sx, hp, hq, hi, hk, hp.le, hq.le, Nat.succ_le_of_lt hp, Nat.succ_le_of_lt hq, and_self, if_true, Nat.add_sub_cancel]
  split_ifs <;> first | omega | (simp only [LinearMap.id_apply, sw_tens, KK_eq] <;> first | exact a .. | exact c .. | exact (a ..).trans (c ..) | exact (b ..).trans (c ..))
lemma I_FX {t j} (ht : t < ng) (hj : j < 4) (f) : I2 (FX s 0 t) (tens (et s j) f) = ip (uF s j t) f := by
  rw [I2_sy, tl_et _ hj, uF, lc_l]; refine sc fun i _ => congrArg _ ?_
  --> i : ℕ;  x✝ : i < na s  ⊢ (I2 ((tens (PG s i)) f)) (FX s 0 t) = (ip (UG s t i).t) f
  rw [I2_sy, FX]; refine (I2_gem _ _ (G0 s i) (tC_pos ht) f).trans ?_; simp only [tA, if_pos ht]; /-> ⊢ (ip ((G0 s (tP s 0 t)).mul (((G0 s (tP s 0 t)).mul (G0 s i)).sm (tC t) ⋯)).t) f = (ip (UG s t i).t) f -/ rfl
lemma ue_eq (j t a) : ue s j t a = ip (uF s j t) (et s a) := by simp only [uF, et, lc2, PG, ip_g]; /-> ⊢ ue s j t a = ∑ x ∈ range (rl s a), (∑ x_1 ∈ range (na s), CC s j x_1 * ((UG s t x_1).mul (GG (og s + x))).w) * CC s a x -/ rfl
lemma Gg_eq (j x) : bf ng ng (Gg s j) x x = ip (lc ng x (uF s j)) (lc ng x (uF s j)) - ∑ a ∈ range (nM s), ip (lc ng x (uF s j)) (et s a)^2 := by
  unfold Gg; rw [bf_sub, bf_gr (A := ue s j)]; congr 1
  --> ⊢ bf ng ng (fun t r => ∑ i ∈ range (na s), ∑ k ∈ range (na s), CC s j i * uu s t r i k * CC s j k) x x = …
  · exact (lc_lc (A := fun t r => bf (na s) (na s) (uu s t r) (CC s j) (CC s j)) fun t _ r _ => lc_lc (B := ip) (A := uu s t r) fun i _ k _ => ip_g (UG s t i) (UG s r k)).symm
  --> ⊢ ∑ a ∈ range (nM s), (∑ i ∈ range ng, x i * ue s j i a) * ∑ i ∈ range ng, x i * ue s j i a = …
  · simp only [lc_l, sq, ue_eq]
lemma bf_cmp {n k} (A X : ℕ → ℕ → ℝ) (c) : bf k k (fun e f => bf n n A (X e) (X f)) c c = bf n n A (lc k c X) (lc k c X) := (lc_lc (B := bB n n A) fun _ _ _ _ => rfl).symm
lemma BB_eq (j d) : ∃ y : ℕ → ℝ, bf (nv s) (nv s) (BB s j) d d = 2 * ∑ a ∈ range (nv s), y a * d a - bf (nv s) (nv s) (Rb s 0 j) y y := by
  use lc (nv s) d (Rb s 1 j)
  --> ⊢ bf (nv s) (nv s) (BB s j) d d = 2 * ∑ a ∈ range (nv s), lc (nv s) d (Rb s 1 j) a * d a - bf (nv s) (nv s) (Rb s 0 j) (lc (nv s) d (Rb s 1 j)) (lc (nv s) d (Rb s 1 j))
  unfold BB; rw [bf_div, bf_add, ← bf_tr (A := B0 s j), add_self_div_two, ← bf_cmp]
  --> ⊢ bf (nv s) (nv s) (B0 s j) d d = … - bf (nv s) (nv s) (fun e f => bf (nv s) (nv s) (Rb s 0 j) (Rb s 1 j e) (Rb s 1 j f)) d d
  unfold B0 XR; rw [bf_sub, bf_mul]; congr 2
  --> ⊢ bf (nv s) (nv s) (fun a b => Rb s 1 j b a) d d = ∑ a ∈ range (nv s), lc (nv s) d (Rb s 1 j) a * d a
  · rw [bf_row, lc_ap]; /-> ⊢ ∑ i ∈ range (nv s), d i * ∑ j_1 ∈ range (nv s), d j_1 * Rb s 1 j j_1 i = ∑ a ∈ range (nv s), (fun i => ∑ p ∈ range (nv s), d p * Rb s 1 j p i) a * d a -/ exact sc fun _ _ => mul_comm _ _
  --> ⊢ (fun a b => ∑ c ∈ range (nv s), Rb s 1 j a c * ∑ c_1 ∈ range (nv s), Rb s 1 j b c_1 * Rb s 0 j c c_1) = fun e f => …
  · simp only [bf_row]
lemma LM_eq (j c x) : bf (nv s) (nv s) (BB s j) (x - lc 16 c (rr s j)) (x - lc 16 c (rr s j)) =
    bf (nv s) (nv s) (BB s j) x x - 2 * bf (nv s) 16 (fun a e => Br s j e a) x c + bf 16 16 (VB s j) c c := by
  rw [← bB_eq, Sy.sb (B := bB _ _ (BB s j)) (fun _ _ => bf_sy fun _ _ => by simp only [BB, add_comm]), lc_lc (A := VB s j) fun _ _ _ _ => bf_row, lc_r, bf_tr (x := x) (y := c), bf_row (x := c) (y := x)]
  --> ⊢ ((bB (nv s) (nv s) (BB s j)) x) x - 2 * ∑ i ∈ range 16, c i * ((bB (nv s) (nv s) (BB s j)) x) (rr s j i) + bf 16 16 (VB s j) c c = bf (nv s) (nv s) (BB s j) x x - 2 * ∑ i ∈ range 16, c i * ∑ j_1 ∈ range (nv s), x j_1 * Br s j i j_1 + bf 16 16 (VB s j) c c
  simp only [bB_eq, bf_row, Br]
lemma sl_FX {t} (ht : t < ng) : ∃ p, Sl (FX s 0 t) ⟨Ww s t, Ws s t, Wc s t, p⟩ (gs (gi s t) / Wd s t) (gx (gi s t)) (1 / Wd s t) := by
  simp only [FX, tA, if_pos ht]; /-> ⊢ ∃ (h : 0 < Ws s t), Sl (gem (G0 s (tP s 0 t)) (G0 s (tP s 0 t)) (tC t) ⋯) { w := Ww s t, s := Ws s t, c := Wc s t, pos := ⋯ } (gs (gi s t) / Wd s t) (gx (gi s t)) (1 / Wd s t) -/ exact ⟨((G0 s (tP s 0 t)).mul ((G0 s (tP s 0 t)).sm _ (tC_pos ht))).pos, sl_gem (G0 s (tP s 0 t)) (G0 s (tP s 0 t)) (tC_pos ht)⟩
lemma psd_pr {n k} {A : ℕ → ℕ → ℕ → ℕ → ℝ} (h : psd (n*k) fun i j => A (i/k) (i%k) (j/k) (j%k)) (y : ℕ → ℕ → ℝ) :
    0 ≤ ∑ j ∈ range n, ∑ l ∈ range n, bf k k (fun a b => A j a l b) (y j) (y l) := by
  refine (h fun i => y (i/k) (i%k)).trans_eq ?_
  --> ⊢ ∑ i ∈ range (n * k), ∑ j ∈ range (n * k), y (i / k) (i % k) * (fun i j => A (i / k) (i % k) (j / k) (j % k)) i j * y (j / k) (j % k) = …
  simp only [sprod, bf]; refine sc fun j _ => ?_
  --> j : ℕ;  x✝ : j < n
  --> ⊢ ∑ j_1 ∈ range k, ∑ i ∈ range n, ∑ j_2 ∈ range k, y ((j * k + j_1) / k) ((j * k + j_1) % k) * A ((j * k + j_1) / k) ((j * k + j_1) % k) ((i * k + j_2) / k) ((i * k + j_2) % k) * y ((i * k + j_2) / k) ((i * k + j_2) % k) = ∑ l ∈ range n, ∑ x ∈ range k, ∑ x_1 ∈ range k, y j x * A j x l x_1 * y l x_1
  rw [sum_comm]; /-> ⊢ ∑ y_1 ∈ range n, ∑ x ∈ range k, ∑ j_1 ∈ range k, y ((j * k + x) / k) ((j * k + x) % k) * A ((j * k + x) / k) ((j * k + x) % k) ((y_1 * k + j_1) / k) ((y_1 * k + j_1) % k) * y ((y_1 * k + j_1) / k) ((y_1 * k + j_1) % k) = … -/ exact sc fun l _ => sc fun a ha => sc fun b hb => by simp only [dv ha, dv hb, md ha, md hb]
structure Ext (s m : ℕ) (η : ℕ → TF) : Prop where
  le : nM s ≤ 4 + m
  eq : ∀ i < nM s, η i = et s i
  o : ON ip (4+m) η
def GYG (s x : ℕ) (Y : ℕ → ℕ → ℝ) (e f : ℕ) : ℝ := ∑ b ∈ range gv, bf gv gv Y (fun a => GW s e a b) (fun a => GW s f a b) / (1 + oq s x b^2)
def CYG (s x : ℕ) (κ : ℝ) (Y : ℕ → ℕ → ℝ) (e f : ℕ) : ℝ := GYG s x Y e f + (TT s x e f + (x : ℝ)^2 * TZ s 0 e f) / κ
def sh4 {α : Type} (x : ℕ → α) (a : ℕ) := x (4+a)
section
variable (s m : ℕ) (η : ℕ → TF)
def Om (κ : ℝ) (Y : ℕ → ℕ → ℝ) (x : ℕ → ℝ) (R : ℝ) := ∀ y : ℕ → ℝ, κ * kin (lc m (sh4 x) (sh4 η)) (lc m (sh4 x) (sh4 η)) ≤ R + 2 * ∑ a ∈ range gv, x (4+a) * y a + bf gv gv Y y y
def tail (x : ℕ → ℝ) := ∑ a ∈ range (4+m), x a^2 - ∑ a ∈ range (nM s), x a^2
def Ov (j : ℕ) (c x : ℕ → ℝ) := 2 * bf (nv s) 16 (LM s j) (sh4 x) c + bf (nv s) (nv s) (BB s j) (sh4 x) (sh4 x) - dl 0 * tail s m x
variable (ψ : ℕ → ℕ → ℝ)
def vvv := ∑ e ∈ range 16, cv ψ e * (∑ a ∈ range gv, ∑ b ∈ range gv, ψ (4+a) (4+b) * GW s e a b + I2 (gK s e) (pv m (sh4 η) fun a b => ψ (4+a) (4+b)))
def slc (b : ℕ) : TF := lc m (sh4 fun a => ψ a (4+b)) (sh4 η)
def ell (b : ℕ) : ℝ := (if b < gv then ∑ a ∈ range gv, ψ (4+a) (4+b) * (lc 16 (cv ψ) fun e a => GW s e a b) a else 0) + I2 (lc 16 (cv ψ) (gK s)) (tens (slc m η ψ b) (sh4 η b))
def Hf := bf 16 16 (Vo s) (cv ψ) (cv ψ) + ∑ j ∈ range 4, Ov s m j (cv ψ) (ψ j) + vvv s m η ψ
def Gm (p q : ℕ) := ψ p q * I2 (lc 16 (cv ψ) (gE s)) (tens (η p) (η q))
def Nt := ∑ e ∈ range 16, cv ψ e * ∑ a ∈ range gv, ∑ b ∈ range gv, ψ (4+a) (4+b) * GN s e a b
lemma Hf_neg : Hf s m η (fun p q => -ψ p q) = Hf s m η ψ := by
  simp only [Hf, vvv, Ov, tail, bf, sh4, cv, pv_pq, pq_r, neg_mul, mul_neg, neg_neg, neg_sq, sum_neg_distrib, ← neg_add]
end
variable (H : Bas.Facts) (hs : s < 2)
include H hs
lemma rl_M {a p} (h : a < nM s) (g : p < rl s a) : p < nM s := g.trans_le (rl_le H hs h (H.1 s hs).2.2.1)
lemma rT_eq {e j a} (hj : j < 4) (ha : a < nM s) : rT s e j a = R2 (tens (et s j) (et s a)) (sg (eT s) e) := by
  rw [tr_et]; refine sc fun p hp => congrArg _ ?_
  --> p : ℕ;  hp : p < rl s a  ⊢ RM2 s p j e = (R2 ((tens (et s j)) (PG s p))) (sg (eT s) e)
  rw [sgT]; refine sc fun x _ => sc fun b hb => congrArg _ ?_
  --> x : ℕ;  x✝ : x < 2;  b : ℕ;  hb : b < nT s
  --> ⊢ RM1 s x p b j = (R2 ((tens (et s j)) (PG s p))) (FX s x b)
  rw [tl_et _ hj]; refine sc fun i hi => congrArg _ ?_
  --> i : ℕ;  hi : i < na s  ⊢ RM0 s x p b i = (R2 ((tens (PG s i)) (PG s p))) (FX s x b)
  rw [RM0, if_pos ⟨rl_M H hs ha hp, hb, hi⟩, PG, PG, ← gem_0]; refine Eq.trans ?_ (KC_eq ..).symm
  --> ⊢ (if b < ng then KC s (tC b) i p (tA s x b) (tA s (1 - x) b) else KK s i p (tA s x b) (tA s (1 - x) b)) = KC s (0 + tC b) i p (tA s x b) (tA s (1 - x) b)
  split_ifs with h
  --> h : b < ng
  --> ⊢ KC s (tC b) i p (tA s x b) (tA s (1 - x) b) = KC s (0 + tC b) i p (tA s x b) (tA s (1 - x) b)
  · rw [zero_add]
  --> h : ¬b < ng  ⊢ KK s i p (tA s x b) (tA s (1 - x) b) = KC s (0 + tC b) i p (tA s x b) (tA s (1 - x) b)
  · rw [tC, if_neg h, KC_0]
lemma OO4_eq {x j a l b} (hj : j < 4) (ha : a < nM s) (hl : l < 4) (hb : b < nM s) : OO4 s x j a l b = R2 (tens (et s j) (et s a)) (sx x (tens (et s l) (et s b))) := by
  rw [tr_et, OO4, if_pos ha]; refine sc fun p hp => congrArg _ ?_
  --> p : ℕ;  hp : p < rl s a
  --> ⊢ OO3 s x j l b p = (R2 ((tens (et s j)) (PG s p))) ((sx x) ((tens (et s l)) (et s b)))
  rw [OO3, if_pos hb]; refine Eq.trans (sc fun q hq => congrArg _ ?_) (tr_et (R2.compl₂ (sx x)).flip _ _ _).symm
  --> q : ℕ;  hq : q < rl s b
  --> ⊢ OO2 s x p j l q = ((LinearMap.compl₂ R2 (sx x)).flip ((tens (et s l)) (PG s q))) ((tens (et s j)) (PG s p))
  refine Eq.trans (sc fun i hi => congrArg _ ?_) (tl_et R2 hj _ _).symm
  --> i : ℕ;  hi : i < na s
  --> ⊢ OO1 s x p q i l = (R2 ((tens (PG s i)) (PG s p))) ((sx x) ((tens (et s l)) (PG s q)))
  exact Eq.trans (sc fun k hk => congrArg _ (OO_eq (rl_M H hs ha hp) (rl_M H hs hb hq) hi hk)) (tl_et (R2.compl₂ (sx x)).flip hl _ _).symm
lemma rO_eq {e j a} (hj : j < 4) (ha : a < nM s) : rO s e j a = R2 (tens (et s j) (et s a)) (sg (eO s) e) := by
  rw [sgO]; /-> ⊢ rO s e j a = ∑ x ∈ range 2, ∑ l ∈ range 4, ∑ b ∈ range (nM s), Co s (ex x e) l b * (R2 ((tens (et s j)) (et s a))) ((sx x) ((tens (et s l)) (et s b))) -/ exact sc fun x _ => sc fun l hl => sc fun b hb => congrArg _ (OO4_eq H hs hj ha hl hb)
lemma VR_eq (c) : bf 16 16 (VR s) c c = R2 (lc 16 c (eT s)) (lc 16 c (sg (eT s))) + (2 * R2 (lc 16 c (eO s)) (lc 16 c (sg (eT s))) + R2 (lc 16 c (eO s)) (lc 16 c (sg (eO s)))) := by
  repeat rw [lc_lc fun _ _ _ _ => rfl]
  --> ⊢ bf 16 16 (VR s) c c = bf 16 16 (fun x x_1 => (R2 (eT s x)) (sg (eT s) x_1)) c c + (2 * bf 16 16 (fun x x_1 => (R2 (eO s x)) (sg (eT s) x_1)) c c + bf 16 16 (fun x x_1 => (R2 (eO s x)) (sg (eO s) x_1)) c c)
  rw [← bf_mul, ← bf_add, ← bf_add]; refine bf_cm fun e _ f _ => congrArg₂ (· + ·) ?_ ?_
  --> e : ℕ;  x✝¹ : e < 16;  f : ℕ;  x✝ : f < 16
  --> ⊢ ∑ a ∈ range (nT s), Ct s e a * RTg s a f = (R2 (eT s e)) (sg (eT s) f)
  · rw [eT, lc_l]; /-> ⊢ ∑ a ∈ range (nT s), Ct s e a * RTg s a f = ∑ i ∈ range (nT s), Ct s e i * (R2 (FX s 0 i)) (sg (eT s) f) -/ exact sc fun a ha => by rw [RTg_eq ha]
  --> e : ℕ;  x✝¹ : e < 16;  f : ℕ;  x✝ : f < 16
  --> ⊢ ∑ j ∈ range 4, ∑ a ∈ range (nM s), Co s e j a * (2 * rT s f j a + rO s f j a) = 2 * (R2 (eO s e)) (sg (eT s) f) + (R2 (eO s e)) (sg (eO s) f)
  · rw [eO, pq_l, pq_l]; simp only [mul_sum, ← sum_add_distrib]; /-> ⊢ … = ∑ x ∈ range 4, ∑ x_1 ∈ range (nM s), (2 * (Co s e x x_1 * (R2 ((tens (et s x)) (et s x_1))) (sg (eT s) f)) + Co s e x x_1 * (R2 ((tens (et s x)) (et s x_1))) (sg (eO s) f)) -/ exact sc fun j hj => sc fun a ha => by rw [rT_eq H hs hj ha, rO_eq H hs hj ha]; /-> j : ℕ;  hj : j < 4;  a : ℕ;  ha : a < nM s  ⊢ Co s e j a * (2 * (R2 ((tens (et s j)) (et s a))) (sg (eT s) f) + (R2 ((tens (et s j)) (et s a))) (sg (eO s) f)) = 2 * (Co s e j a * (R2 ((tens (et s j)) (et s a))) (sg (eT s) f)) + Co s e j a * (R2 ((tens (et s j)) (et s a))) (sg (eO s) f) -/ ring
lemma et_Mg {a} (h : a < Mg) : et s a = lc Mg (CC s a) (PG s) :=
  (scut (rl_le H hs h le_rfl) fun p _ h => by rw [CC, CT, if_neg (by omega), zero_smul]).symm
lemma TZ_eq (x e f) : TZ s x e f = TI (gP s x e) (gP s x f) := by
  have z := H.1 s hs
  --> z : na s ≤ Mg ∧ 4 ≤ Mg ∧ Mg ≤ nM s ∧ nM s ≤ nn s
  unfold gP
  --> ⊢ TZ s x e f = (TI (pv Mg (et s) (GV s x e))) (pv Mg (et s) (GV s x f))
  · rw [pv_pq, pq_l]; refine sc fun a ha => sc fun b hb => congrArg _ ?_
    --> a : ℕ;  ha : a < Mg;  b : ℕ;  hb : b < Mg
    --> ⊢ TY s x f a b = (TI ((tens (et s a)) (et s b))) (pv Mg (et s) (GV s x f))
    rw [pv_pq, pq_r]; refine sc fun c hc => ?_
    --> c : ℕ;  hc : c < Mg
    --> ⊢ GV s x f c b * FM s 4 a c = ∑ a_1 ∈ range Mg, GV s x f c a_1 * (TI ((tens (et s a)) (et s b))) ((tens (et s c)) (et s a_1))
    rw [sc fun d hd => by rw [TI_tens, et_on H hs b (by omega) d (by omega)], FM_eq H hs 4 (by omega) (by omega)]; /-> ⊢ GV s x f c b * ((FF 4) (et s a)) (et s c) = ∑ i ∈ range Mg, GV s x f c i * ((Ti (et s a)) (et s c) * if b = i then 1 else 0) -/ simp [hb, FF]
lemma TT_eq (x c) : bf 16 16 (TT s x) c c = TI (lc 16 c fun e => gA s e + gP s (x+1) e) (lc 16 c fun e => gA s e + gP s (x+1) e) := by
  have z := H.1 s hs
  --> z : na s ≤ Mg ∧ 4 ≤ Mg ∧ Mg ≤ nM s ∧ nM s ≤ nn s
  rw [lc_ad, TI_sy.ad]
  --> ⊢ bf 16 16 (TT s x) c c = (TI (lc 16 c (gA s))) (lc 16 c (gA s)) + 2 * (TI (lc 16 c (gA s))) (lc 16 c (gP s (x + 1))) + (TI (lc 16 c (gP s (x + 1)))) (lc 16 c (gP s (x + 1)))
  repeat rw [lc_lc (n := 16) fun _ _ _ _ => rfl]
  --> ⊢ bf 16 16 (TT s x) c c = bf 16 16 (fun x x_1 => (TI (gA s x)) (gA s x_1)) c c + 2 * bf 16 16 (fun x_1 x_2 => (TI (gA s x_1)) (gP s (x + 1) x_2)) c c + bf 16 16 (fun x_1 x_2 => (TI (gP s (x + 1) x_1)) (gP s (x + 1) x_2)) c c
  rw [← bf_mul, ← bf_add, ← bf_add]; refine bf_cm fun e _ f _ => congrArg₂ _ (congrArg₂ _ ?_ (congrArg _ ?_)) ?_
  --> e : ℕ;  x✝¹ : e < 16;  f : ℕ;  x✝ : f < 16
  --> ⊢ ∑ t ∈ range ng, ∑ u ∈ range ng, aa s e t * TG s t u * aa s f u = (TI (gA s e)) (gA s f)
  · exact (lc_lc (A := TG s) fun t ht u hu => (sl_FX ht).2.TI (sl_FX hu).2).symm
  --> e : ℕ;  x✝¹ : e < 16;  f : ℕ;  x✝ : f < 16
  --> ⊢ ∑ t ∈ range ng, aa s e t * TX s x f t = (TI (gA s e)) (gP s (x + 1) f)
  · rw [gA, lc_l]; refine sc fun t ht => congrArg _ ?_
    --> t : ℕ;  ht : t < ng  ⊢ TX s x f t = (TI (FX s 0 t)) (gP s (x + 1) f)
    have this (p q) : TI (FX s 0 t) (tens (PG s p) (PG s q)) = TP s t p q := (sl_FX ht).2.TI (sl_tens _ _)
    rw [gP, pv_pq, pq_r, sc fun a ha => sc fun b hb => by rw [et_Mg H hs ha, et_Mg H hs hb]]
    --> ⊢ TX s x f t = ∑ i ∈ range Mg, ∑ i_1 ∈ range Mg, GV s (x + 1) f i i_1 * (TI (FX s 0 t)) ((tens (lc Mg (CC s i) (PG s))) (lc Mg (CC s i_1) (PG s)))
    simp only [TX, GP2, GP1, lc, map_sum, map_smul, LinearMap.sum_apply, LinearMap.smul_apply, smul_eq_mul, this, mul_sum, sum_mul]
    --> ⊢ ∑ x_1 ∈ range Mg, ∑ x_2 ∈ range Mg, ∑ x_3 ∈ range Mg, ∑ i ∈ range Mg, GV s (x + 1) f x_3 i * CC s i x_2 * CC s x_3 x_1 * TP s t x_1 x_2 = ∑ x_1 ∈ range Mg, ∑ x_2 ∈ range Mg, ∑ x_3 ∈ range Mg, ∑ i ∈ range Mg, GV s (x + 1) f x_1 x_2 * (CC s x_2 x_3 * (CC s x_1 i * TP s t i x_3))
    rw [sum_comm, sum_comm_cycle]; refine sc fun a _ => ?_
    --> a : ℕ;  x✝ : a < Mg
    --> ⊢ ∑ x_1 ∈ range Mg, ∑ y ∈ range Mg, ∑ i ∈ range Mg, GV s (x + 1) f a i * CC s i x_1 * CC s a y * TP s t y x_1 = ∑ x_1 ∈ range Mg, ∑ x_2 ∈ range Mg, ∑ i ∈ range Mg, GV s (x + 1) f a x_1 * (CC s x_1 x_2 * (CC s a i * TP s t i x_2))
    rw [sum_comm_cycle]; /-> ⊢ ∑ z ∈ range Mg, ∑ x_1 ∈ range Mg, ∑ y ∈ range Mg, GV s (x + 1) f a z * CC s z x_1 * CC s a y * TP s t y x_1 = … -/ exact sc fun _ _ => sc fun _ _ => sc fun _ _ => by ring
  --> e : ℕ;  x✝¹ : e < 16;  f : ℕ;  x✝ : f < 16
  --> ⊢ TZ s (x + 1) e f = (TI (gP s (x + 1) e)) (gP s (x + 1) f)
  · exact TZ_eq H hs ..
variable {m : ℕ} {η : ℕ → TF}
lemma I_pq (X : Ext s m η) {n k a b c} (hn : n ≤ nM s) (hk : k ≤ nM s) (ha : a < 4+m) (hb : b < 4+m) :
    I2 (pq n k (et s) (et s) c) (tens (η a) (η b)) = if a < n ∧ b < k then c a b else 0 := by
  have := X.le
  --> this : nM s ≤ 4 + m
  rw [pq_l, sc fun i hi => sc fun j hj => by rw [I2_tens, ← X.eq i (by omega), ← X.eq j (by omega), X.o i (by omega) a ha, X.o j (by omega) b hb]]
  --> ⊢ ∑ i ∈ range n, ∑ i_1 ∈ range k, c i i_1 * ((if i = a then 1 else 0) * if i_1 = b then 1 else 0) = if a < n ∧ b < k then c a b else 0
  by_cases h : b < k <;> simp [h]
lemma gK_sp (X : Ext s m η) (x : ℕ) (c ψ) {b} (hb : b < m) : I2 (lc 16 c (gK s)) (tens (slc m η ψ b) (sh4 η b)) =
    I2 (lc 16 c fun e => gA s e + gP s (x+1) e) (tens (slc m η ψ b) (sh4 η b)) + oq s x b * x * I2 (lc 16 c (gP s 0)) (tens (slc m η ψ b) (sh4 η b)) := by
  have z := (H.1 s hs).2.2.1
  --> z : Mg ≤ nM s
  rw [lc_l, lc_l, lc_l, mul_sum, ← sum_add_distrib]; refine sc fun e _ => ?_
  --> e : ℕ;  x✝ : e < 16
  --> ⊢ c e * (I2 (gK s e)) ((tens (slc m η ψ b)) (sh4 η b)) = c e * (I2 (gA s e + gP s (x + 1) e)) ((tens (slc m η ψ b)) (sh4 η b)) + oq s x b * ↑x * (c e * (I2 (gP s 0 e)) ((tens (slc m η ψ b)) (sh4 η b)))
  simp only [slc, lc, map_sum, map_smul, LinearMap.sum_apply, LinearMap.smul_apply, smul_eq_mul, mul_sum, ← sum_add_distrib, sh4]; refine sc fun a ha => ?_
  --> a : ℕ;  ha : a < m
  --> ⊢ c e * (ψ (4 + a) (4 + b) * (I2 (gK s e)) ((tens (η (4 + a))) (η (4 + b)))) = c e * (ψ (4 + a) (4 + b) * (I2 (gA s e + gP s (x + 1) e)) ((tens (η (4 + a))) (η (4 + b)))) + oq s x b * ↑x * (c e * (ψ (4 + a) (4 + b) * (I2 (gP s 0 e)) ((tens (η (4 + a))) (η (4 + b)))))
  simp only [gK, gP, LinearMap.map_add₂, pv_pq, I_pq H hs X z z (show 4+a < 4+m by omega) (show 4+b < 4+m by omega), GV, Nat.add_one_ne_zero, if_true, if_false, Nat.le_add_right, Nat.add_sub_cancel, Nat.add_sub_cancel_left]
  split_ifs <;> ring
lemma vv_ver (X : Ext s m η) {κ Y} {ψ : ℕ → ℕ → ℝ} {R : ℕ → ℝ} (k : 0 < κ) (h : ∀ b < m, Om m η κ Y (fun a => ψ a (4+b)) (R b)) (x : ℕ) (t : ℕ → ℝ) (tp : ∀ b, 0 < t b) :
    0 ≤ ∑ b ∈ range m, (t b * ell s m η ψ b + t b^2 * (1 + oq s x b^2) * R b) + bf 16 16 (CYG s x κ Y) (cv ψ) (cv ψ) / 4 := by
  have z := H.1 s hs
  --> z : na s ≤ Mg ∧ 4 ≤ Mg ∧ Mg ≤ nM s ∧ nM s ≤ nn s
  have g : gv ≤ m := by have := X.le; unfold gv; /-> this : nM s ≤ 4 + m  ⊢ Mg - 4 ≤ m -/ omega
  have A (F) (r : ℝ) (t : ℕ → ℝ) : 0 ≤ r * ∑ b ∈ range m, t b * I2 F (tens (slc m η ψ b) (sh4 η b)) + κ * ∑ b ∈ range m, t b * (t b * kin (slc m η ψ b) (slc m η ψ b)) + r^2 * TI F F / κ / 4 := by
    have A := TI_dual ((-r/2/κ) • F) (n := m) (η := sh4 η) (fun i _ j _ => (X.o _ (by omega) _ (by omega)).trans (by simp)) fun b => t b • slc m η ψ b
    --> A : 2 * ∑ b ∈ range m, (I2 ((-r / 2 / κ) • F)) ((tens (t b • slc m η ψ b)) (sh4 η b)) ≤ (TI ((-r / 2 / κ) • F)) ((-r / 2 / κ) • F) + ∑ b ∈ range m, (kin (t b • slc m η ψ b)) (t b • slc m η ψ b)
    simp only [map_smul, LinearMap.smul_apply, smul_eq_mul, mul_left_comm (t _) (-r/2/κ), ← mul_sum] at A
    --> A : 2 * (-r / 2 / κ * ∑ i ∈ range m, t i * (I2 F) ((tens (slc m η ψ i)) (sh4 η i))) ≤ -r / 2 / κ * (-r / 2 / κ * (TI F) F) + ∑ x ∈ range m, t x * (t x * (kin (slc m η ψ x)) (slc m η ψ x))
    linear_combination (norm := (field_simp; ring_nf; rfl)) κ * A
  have B (b) (hb : b < m) : t b * I2 (lc 16 (cv ψ) fun e => gA s e + gP s (x+1) e) (tens (slc m η ψ b) (sh4 η b)) + κ * (t b * (t b * kin (slc m η ψ b) (slc m η ψ b))) +
      x * (t b * oq s x b * I2 (lc 16 (cv ψ) (gP s 0)) (tens (slc m η ψ b) (sh4 η b))) + κ * (t b * oq s x b * (t b * oq s x b * kin (slc m η ψ b) (slc m η ψ b))) ≤
      t b * ell s m η ψ b + t b^2 * (1 + oq s x b^2) * R b + (if b < gv then bf gv gv Y (lc 16 (cv ψ) fun e a => GW s e a b) (lc 16 (cv ψ) fun e a => GW s e a b) / (1 + oq s x b^2) else 0) / 4 := by
    have p := tp b
    --> p : 0 < t b
    have := mul_le_mul_of_nonneg_left (h b hb ((if b < gv then 1/(2 * t b * (1 + oq s x b^2)) else 0) • lc 16 (cv ψ) fun e a => GW s e a b)) (show 0 ≤ t b^2 * (1 + oq s x b^2) by positivity)
    simp only [← bB_eq, map_smul, LinearMap.smul_apply, smul_eq_mul, Pi.smul_apply, mul_left_comm (ψ _ _), ← mul_sum] at this ⊢
    --> ⊢ … ≤ … + (if b < gv then ((bB gv gv Y) …) … / (1 + oq s x b ^ 2) else 0) / 4
    rw [ell, gK_sp H hs X x _ _ hb]; rw [← slc, ← sub_nonneg] at this
    --> ⊢ … ≤ t b * ((if b < gv then ∑ a ∈ range gv, ψ (4 + a) (4 + b) * lc 16 (cv ψ) (fun e a => GW s e a b) a else 0) + ((I2 (lc 16 (cv ψ) fun e => gA s e + gP s (x + 1) e)) ((tens (slc m η ψ b)) (sh4 η b)) + oq s x b * ↑x * (I2 (lc 16 (cv ψ) (gP s 0))) ((tens (slc m η ψ b)) (sh4 η b)))) + t b ^ 2 * (1 + oq s x b ^ 2) * R b + …
    refine sub_nonneg.1 (this.trans_eq ?_)
    split_ifs <;> field_simp <;> ring
  have C := sle B
  have a := A (lc 16 (cv ψ) fun e => gA s e + gP s (x+1) e) 1 t
  --> a : 0 ≤ 1 * ∑ b ∈ range m, t b * (I2 (lc 16 (cv ψ) fun e => gA s e + gP s (x + 1) e)) ((tens (slc m η ψ b)) (sh4 η b)) + κ * ∑ b ∈ range m, t b * (t b * (kin (slc m η ψ b)) (slc m η ψ b)) + 1 ^ 2 * (TI (lc 16 (cv ψ) fun e => gA s e + gP s (x + 1) e)) (lc 16 (cv ψ) fun e => gA s e + gP s (x + 1) e) / κ / 4
  have b := A (lc 16 (cv ψ) (gP s 0)) x fun b => t b * oq s x b
  --> b : 0 ≤ ↑x * ∑ b ∈ range m, t b * oq s x b * (I2 (lc 16 (cv ψ) (gP s 0))) ((tens (slc m η ψ b)) (sh4 η b)) + κ * ∑ b ∈ range m, t b * oq s x b * (t b * oq s x b * (kin (slc m η ψ b)) (slc m η ψ b)) + ↑x ^ 2 * (TI (lc 16 (cv ψ) (gP s 0))) (lc 16 (cv ψ) (gP s 0)) / κ / 4
  rw [← TT_eq H hs] at a; rw [lc_lc (B := TI) (A := TZ s 0) fun _ _ _ _ => (TZ_eq H hs ..).symm] at b
  --> a : 0 ≤ … + 1 ^ 2 * bf 16 16 (TT s x) (cv ψ) (cv ψ) / κ / 4
  --> b : 0 ≤ … + ↑x ^ 2 * bf 16 16 (TZ s 0) (cv ψ) (cv ψ) / κ / 4
  unfold CYG GYG; rw [bf_add, bf_sum]; simp only [bf_div, bf_add, bf_mul, bf_cmp]
  --> ⊢ 0 ≤ … + (∑ x_1 ∈ range gv, bf gv gv Y (lc 16 (cv ψ) fun e a => GW s e a x_1) (lc 16 (cv ψ) fun e a => GW s e a x_1) / (1 + oq s x x_1 ^ 2) + (bf 16 16 (TT s x) (cv ψ) (cv ψ) + ↑x ^ 2 * bf 16 16 (TZ s 0) (cv ψ) (cv ψ)) / κ) / 4
  simp only [sum_add_distrib, ← mul_sum, ← sum_div, sif _ g] at C ⊢
  --> ⊢ 0 ≤ ∑ x ∈ range m, t x * ell s m η ψ x + ∑ x_1 ∈ range m, t x_1 ^ 2 * (1 + oq s x x_1 ^ 2) * R x_1 + …
  linear_combination C + a + b
lemma vv_low (X : Ext s m η) {κ W Y} {ψ : ℕ → ℕ → ℝ} {R : ℕ → ℝ} (k : 0 < κ) (x : ℕ) (v : 0 ≤ W) (h : ∀ b < m, Om m η κ Y (fun a => ψ a (4+b)) (R b)) :
    0 ≤ vvv s m η ψ + ∑ b ∈ range m, (1 + oq s x b^2) * (R b / (1 + oq s x b^2 + W)) + (bf 16 16 (CYG s 0 κ Y) (cv ψ) (cv ψ) + W * bf 16 16 (CYG s x κ Y) (cv ψ) (cv ψ)) / 4 := by
  have z := H.1 s hs
  --> z : na s ≤ Mg ∧ 4 ≤ Mg ∧ Mg ≤ nM s ∧ nM s ≤ nn s
  have g : gv ≤ m := by have := X.le; unfold gv; omega
  have e : vvv s m η ψ = ∑ b ∈ range m, ell s m η ψ b := by
    simp only [vvv, ell, slc, mul_add, sum_add_distrib, sif _ g]; congr 1
    --> ⊢ ∑ x ∈ range 16, cv ψ x * ∑ a ∈ range gv, ∑ b ∈ range gv, ψ (4 + a) (4 + b) * GW s x a b = ∑ i ∈ range gv, ∑ a ∈ range gv, ψ (4 + a) (4 + i) * lc 16 (cv ψ) (fun e a => GW s e a i) a
    · simp only [lc_ap, mul_sum]; rw [sum_comm, sum_comm_cycle]; /-> ⊢ ∑ z ∈ range gv, ∑ x ∈ range gv, ∑ y ∈ range 16, cv ψ y * (ψ (4 + x) (4 + z) * GW s y x z) = ∑ x ∈ range gv, ∑ x_1 ∈ range gv, ∑ i ∈ range 16, ψ (4 + x_1) (4 + x) * (cv ψ i * GW s i x_1 x) -/ exact sc fun _ _ => sc fun _ _ => sc fun _ _ => by ring
    --> ⊢ ∑ x ∈ range 16, cv ψ x * (I2 (gK s x)) (pv m (sh4 η) fun a b => ψ (4 + a) (4 + b)) = ∑ x ∈ range m, (I2 (lc 16 (cv ψ) (gK s))) ((tens (lc m (sh4 fun a => ψ a (4 + x)) (sh4 η))) (sh4 η x))
    · rw [← lc_l, ← map_sum, pv, sum_comm]; congr 1; /-> ⊢ ∑ y ∈ range m, ∑ x ∈ range m, ψ (4 + x) (4 + y) • (tens (sh4 η x)) (sh4 η y) = ∑ x ∈ range m, … (sh4 η x) -/ simp [lc, sh4]
  have a := vv_ver H hs X k h 0 (fun b => (1 + oq s x b^2) / (1 + oq s x b^2 + W)) fun b => by positivity
  --> a : 0 ≤ ∑ b ∈ range m, ((1 + oq s x b ^ 2) / (1 + oq s x b ^ 2 + W) * ell s m η ψ b + ((1 + oq s x b ^ 2) / (1 + oq s x b ^ 2 + W)) ^ 2 * (1 + oq s 0 b ^ 2) * R b) + bf 16 16 (CYG s 0 κ Y) (cv ψ) (cv ψ) / 4
  have b := vv_ver H hs X k h x (fun b => 1 / (1 + oq s x b^2 + W)) fun b => by positivity
  --> b : 0 ≤ ∑ b ∈ range m, (1 / (1 + oq s x b ^ 2 + W) * ell s m η ψ b + (1 / (1 + oq s x b ^ 2 + W)) ^ 2 * (1 + oq s x b ^ 2) * R b) + bf 16 16 (CYG s x κ Y) (cv ψ) (cv ψ) / 4
  refine (add_nonneg a (mul_nonneg v b)).trans_eq ?_
  rw [mul_add W, add_add_add_comm, e, mul_sum, ← sum_add_distrib, ← sum_add_distrib]
  refine congrArg₂ (·+·) (sc fun b _ => ?_) (by ring)
  --> b : ℕ;  x✝ : b < m
  --> ⊢ (1 + oq s x b ^ 2) / (1 + oq s x b ^ 2 + W) * ell s m η ψ b + ((1 + oq s x b ^ 2) / (1 + oq s x b ^ 2 + W)) ^ 2 * (1 + oq s 0 b ^ 2) * R b + W * (1 / (1 + oq s x b ^ 2 + W) * ell s m η ψ b + (1 / (1 + oq s x b ^ 2 + W)) ^ 2 * (1 + oq s x b ^ 2) * R b) = ell s m η ψ b + …
  rw [show oq s 0 b = 0 by simp [oq]]; field_simp; /-> ⊢ (1 + oq s x b ^ 2) * ((1 + oq s x b ^ 2 + W) * ell s m η ψ b + (1 + oq s x b ^ 2) * (1 + 0 ^ 2) * R b) + W * ((1 + oq s x b ^ 2 + W) * ell s m η ψ b + (1 + oq s x b ^ 2) * R b) = (1 + oq s x b ^ 2 + W) * ((1 + oq s x b ^ 2 + W) * ell s m η ψ b + (1 + oq s x b ^ 2) * R b) -/ ring
variable (T : Two.Facts)
include T
lemma WW_le (y y') : R2 (WW s y + sw (WW s y')) (WW s y + sw (WW s y')) ≤ ∑ j ∈ range 4, bf (nv s) (nv s) (Rb s 0 j) (y j) (y j) + ∑ j ∈ range 4, bf (nv s) (nv s) (Rb s 0 j) (y' j) (y' j) := by
  have e (x y) : ∑ j ∈ range 4, ∑ l ∈ range 4, bf (nv s) (nv s) (fun a b => OO4 s x j (4+a) l (4+b)) (y j) (y l) = R2.compl₂ (sx x) (WW s y) (WW s y) := by
    rw [WW, pq_l]; simp only [pq_r, bf, mul_sum]; refine sc fun j hj => ?_
    --> j : ℕ;  hj : j < 4
    --> ⊢ ∑ l ∈ range 4, ∑ x_1 ∈ range (nv s), ∑ x_2 ∈ range (nv s), y j x_1 * OO4 s x j (4 + x_1) l (4 + x_2) * y l x_2 = ∑ x_1 ∈ range (nv s), ∑ x_2 ∈ range 4, ∑ i ∈ range (nv s), y j x_1 * (y x_2 i * ((LinearMap.compl₂ R2 (sx x)) ((tens (et s j)) (et s (4 + x_1)))) ((tens (et s x_2)) (et s (4 + i))))
    rw [sum_comm]; /-> ⊢ ∑ y_1 ∈ range (nv s), ∑ x_1 ∈ range 4, ∑ x_2 ∈ range (nv s), y j y_1 * OO4 s x j (4 + y_1) x_1 (4 + x_2) * y x_1 x_2 = … -/ exact sc fun a ha => sc fun l hl => sc fun b hb => by rw [nv] at ha hb; rw [OO4_eq H hs hj (by omega) hl (by omega), LinearMap.compl₂_apply]; /-> a : ℕ;  ha : a < nM s - 4;  l : ℕ;  hl : l < 4;  b : ℕ;  hb : b < nM s - 4  ⊢ y j a * (R2 ((tens (et s j)) (et s (4 + a)))) ((sx x) ((tens (et s l)) (et s (4 + b)))) * y l b = y j a * (y l b * (R2 ((tens (et s j)) (et s (4 + a)))) ((sx x) ((tens (et s l)) (et s (4 + b))))) -/ ring
  have p (z) (hz : z < 2) (y) := psd_pr (A := RP s _) (T.2.2.1 s hs z hz) y
  --> p : ∀ z < 2, ∀ (y : ℕ → ℕ → ℝ), 0 ≤ ∑ j ∈ range 4, ∑ l ∈ range 4, bf (nv s) (nv s) (fun a b => RP s (1 - 2 * ↑z) j a l b) (y j) (y l)
  unfold RP at p; simp only [bf_sub, bf_mul, sum_sub_distrib, ← mul_sum, e] at p
  --> p : ∀ z < 2, ∀ (y : ℕ → ℕ → ℝ), 0 ≤ ∑ x ∈ range 4, ∑ x_1 ∈ range 4, ↑(if x = x_1 then 1 else 0) * bf (nv s) (nv s) (Rb s 0 x) (y x) (y x_1) - ((LinearMap.compl₂ R2 (sx 0)) (WW s y)) (WW s y) - (1 - 2 * ↑z) * ((LinearMap.compl₂ R2 (sx 1)) (WW s y)) (WW s y)
  have a := p 0 (by omega) (y+y')
  --> a : 0 ≤ ∑ x ∈ range 4, ∑ x_1 ∈ range 4, ↑(if x = x_1 then 1 else 0) * bf (nv s) (nv s) (Rb s 0 x) ((y + y') x) ((y + y') x_1) - ((LinearMap.compl₂ R2 (sx 0)) (WW s (y + y'))) (WW s (y + y')) - (1 - 2 * ↑0) * ((LinearMap.compl₂ R2 (sx 1)) (WW s (y + y'))) (WW s (y + y'))
  have b := p 1 (by omega) (y-y')
  --> b : 0 ≤ ∑ x ∈ range 4, ∑ x_1 ∈ range 4, ↑(if x = x_1 then 1 else 0) * bf (nv s) (nv s) (Rb s 0 x) ((y - y') x) ((y - y') x_1) - ((LinearMap.compl₂ R2 (sx 0)) (WW s (y - y'))) (WW s (y - y')) - (1 - 2 * ↑1) * ((LinearMap.compl₂ R2 (sx 1)) (WW s (y - y'))) (WW s (y - y'))
  rw [show WW s (y+y') = WW s y + WW s y' by simp [WW, pq, add_smul, sum_add_distrib]] at a
  --> a : 0 ≤ … - ((LinearMap.compl₂ R2 (sx 0)) (WW s y + WW s y')) (WW s y + WW s y') - (1 - 2 * ↑0) * ((LinearMap.compl₂ R2 (sx 1)) (WW s y + WW s y')) (WW s y + WW s y')
  rw [show WW s (y-y') = WW s y - WW s y' by simp [WW, pq, sub_smul]] at b
  --> b : 0 ≤ … - ((LinearMap.compl₂ R2 (sx 0)) (WW s y - WW s y')) (WW s y - WW s y') - (1 - 2 * ↑1) * ((LinearMap.compl₂ R2 (sx 1)) (WW s y - WW s y')) (WW s y - WW s y')
  simp [sx, sum_range_succ, ← bB_eq, R2_sw, sw_sw] at a b ⊢; linarith
variable (X : Ext s m η)
include X
lemma I_E {a b} (ha : a < 4+m) (hb : b < 4+m) (e) : I2 (eT s e) (tens (η a) (η b)) + I2 (eO s e) (tens (η a) (η b)) = I2 (lc ng (Ct s e) (FX s 0)) (tens (η a) (η b)) + EP s e a b := by
  have z := H.1 s hs
  --> z : na s ≤ Mg ∧ 4 ≤ Mg ∧ Mg ≤ nM s ∧ nM s ≤ nn s
  have l := X.le
  --> l : nM s ≤ 4 + m
  obtain ⟨t1, t2⟩ := T.2.1 s hs
  --> t1 : ng ≤ nT s;  t2 : ∀ x < 2, ∀ a < nT s - ng, tP s x (ng + a) < Mg
  have P {a p} (ha : a < 4+m) (hp : p < Mg) : ip (PG s p) (η a) = if a < Mg then Se s a p else 0 := by
    split_ifs with h
    --> h : a < Mg  ⊢ (ip (PG s p)) (η a) = Se s a p
    · rw [X.eq a (by omega), et, lc_r]; simp only [PG, ip_G]; /-> ⊢ ∑ x ∈ range (rl s a), CC s a x * pw (og s + p) (og s + x) = Se s a p -/ rfl
    --> h : ¬a < Mg  ⊢ (ip (PG s p)) (η a) = 0
    · exact ((et_on H hs).mono (k := Mg) (by omega)).perp (fun _ => et_Mg H hs) (fun i hi => by rw [← X.eq i (by omega), X.o i (by omega) a ha, if_neg (by omega)]) p hp
  rw [eO, I_pq H hs X (by omega) le_rfl ha hb, EP, ← add_assoc, eT, lc_l, lc_l, ← Nat.add_sub_cancel' t1, sum_range_add]; congr 2
  --> ⊢ ∑ x ∈ range (nT s - ng), Ct s e (ng + x) * (I2 (FX s 0 (ng + x))) ((tens (η a)) (η b)) = if a < Mg ∧ b < Mg then E2 s e a b else 0
  rw [sc (g := fun t => Ct s e (ng+t) * ((if a < Mg then Se s a (tP s 0 (ng+t)) else 0) * if b < Mg then Se s b (tP s 1 (ng+t)) else 0)) fun t ht => by
    --> t : ℕ;  ht : t < nT s - ng
    --> ⊢ Ct s e (ng + t) * (I2 (FX s 0 (ng + t))) ((tens (η a)) (η b)) = Ct s e (ng + t) * ((if a < Mg then Se s a (tP s 0 (ng + t)) else 0) * if b < Mg then Se s b (tP s 1 (ng + t)) else 0)
    rw [← P ha (t2 0 (by omega) t ht), ← P hb (t2 1 (by omega) t ht), ← I2_tens]; /-> ⊢ … = Ct s e (ng + t) * (I2 ((tens (PG s (tP s 0 (ng + t)))) (PG s (tP s 1 (ng + t))))) ((tens (η a)) (η b)) -/ simp [FX, tC, tA, gem_0, G0, PG]]
  --> ⊢ ∑ i ∈ range (nT s - ng), Ct s e (ng + i) * ((if a < Mg then Se s a (tP s 0 (ng + i)) else 0) * if b < Mg then Se s b (tP s 1 (ng + i)) else 0) = …
  by_cases h : a < Mg <;> by_cases g : b < Mg <;> simp [h, g]
  --> h : a < Mg;  g : b < Mg
  --> ⊢ ∑ x ∈ range (nT s - ng), Ct s e (ng + x) * (Se s a (tP s 0 (ng + x)) * Se s b (tP s 1 (ng + x))) = E2 s e a b
  simp only [E2, E1, mul_sum]; rw [sum_comm]; /-> ⊢ … = ∑ y ∈ range (nT s - ng), ∑ x ∈ range Mg, Se s a x * if tP s 0 (ng + y) = x then Ct s e (ng + y) * Se s b (tP s 1 (ng + y)) else 0 -/ exact sc fun t ht => by simp [t2 0 (by omega) t ht]; /-> t : ℕ;  ht : t < nT s - ng  ⊢ Ct s e (ng + t) * (Se s a (tP s 0 (ng + t)) * Se s b (tP s 1 (ng + t))) = Se s a (tP s 0 (ng + t)) * (Ct s e (ng + t) * Se s b (tP s 1 (ng + t))) -/ ring
lemma I_g {a b} (ha : a < 4+m) (hb : b < 4+m) (e) : I2 (gE s e) (tens (η a) (η b)) = I2 (gA s e) (tens (η a) (η b)) + EG s e a b := by
  have : gA s e = lc ng (Ct s e) (FX s 0) + sw (lc ng (Ct s (ex 1 e)) (FX s 0)) := by
    simp only [gA, lc, map_sum, ← sum_add_distrib, map_smul, sw_FX, aa, add_smul]; /-> ⊢ ∑ i ∈ range ng, (Ct s e i • FX s 0 i + Ct s (ex 1 e) i • FX s 0 i) = ∑ x ∈ range ng, (Ct s e x • FX s 0 x + Ct s (ex 1 e) x • FX s 1 x) -/ exact sc fun t ht => by simp only [FX, tA, if_pos ht]
  simp only [this, gE, sg, LinearMap.map_add₂, I2_sw, sw_tens, EG]; /-> ⊢ (I2 (eT s e)) ((tens (η a)) (η b)) + (I2 (eT s (ex 1 e))) ((tens (η b)) (η a)) + ((I2 (eO s e)) ((tens (η a)) (η b)) + (I2 (eO s (ex 1 e))) ((tens (η b)) (η a))) = (I2 (lc ng (Ct s e) (FX s 0))) ((tens (η a)) (η b)) + (I2 (lc ng (Ct s (ex 1 e)) (FX s 0))) ((tens (η b)) (η a)) + (EP s e a b + EP s (ex 1 e) b a) -/ linarith [I_E H hs T X ha hb e, I_E H hs T X hb ha (ex 1 e)]
lemma I_o {j a} (hj : j < 4) (ha : a < 4+m) (e) : I2 (gE s e) (tens (η j) (η a)) = ip (lc ng (aa s e) (uF s j)) (η a) + EG s e j a := by
  have z := H.1 s hs
  --> z : na s ≤ Mg ∧ 4 ≤ Mg ∧ Mg ≤ nM s ∧ nM s ≤ nn s
  rw [I_g H hs T X (by omega) ha, gA, lc_l, lc_l, X.eq j (by omega), sc fun t ht => by rw [I_FX ht hj]]
lemma Go_eq {j a} (hj : j < 4) (ha : a < nM s) (e) : I2 (gE s e) (tens (η j) (η a)) = Go s e j a := by
  rw [I_o H hs T X hj (ha.trans_le X.le), X.eq a ha, lc_l]; /-> ⊢ ∑ i ∈ range ng, aa s e i * (ip (uF s j i)) (et s a) + EG s e j a = Go s e j a -/ simp only [Go, ue_eq]
lemma ov_le (ψ) {j} (hj : j < 4) : 2 * bf (nv s) 16 (fun a e => Go s e j (4+a)) (sh4 (ψ j)) (cv ψ) - dl 0 * tail s m (ψ j) - bf 16 16 (VG s j) (cv ψ) (cv ψ) / dl 0 ≤ 2 * ∑ a ∈ range m, Gm s η ψ j (4+a) := by
  have z := H.1 s hs
  --> z : na s ≤ Mg ∧ 4 ≤ Mg ∧ Mg ≤ nM s ∧ nM s ≤ nn s
  have l := X.le
  --> l : nM s ≤ 4 + m
  have d := T.1
  --> d : 0 < dl 0
  have v : nM s = 4 + nv s := by unfold nv; /-> ⊢ nM s = 4 + (nM s - 4) -/ omega
  obtain ⟨k, rfl⟩ : ∃ k, m = nv s + k := ⟨m - nv s, by omega⟩
  --> ⊢ … - dl 0 * tail s (nv s + k) (ψ j) - … ≤ 2 * ∑ a ∈ range (nv s + k), Gm s η ψ j (4 + a)
  have e := (bf_cmp (k := 16) (Gg s j) (aa s) (cv ψ)).trans (Gg_eq j _)
  --> e : bf 16 16 (fun e f => bf ng ng (Gg s j) (aa s e) (aa s f)) (cv ψ) (cv ψ) = (ip (lc ng (lc 16 (cv ψ) (aa s)) (uF s j))) (lc ng (lc 16 (cv ψ) (aa s)) (uF s j)) - ∑ a ∈ range (nM s), (ip (lc ng (lc 16 (cv ψ) (aa s)) (uF s j))) (et s a) ^ 2
  rw [lc_ap, ← lc_comp] at e
  --> e : … = (ip (lc 16 (cv ψ) fun a => lc ng (aa s a) (uF s j))) (lc 16 (cv ψ) fun a => lc ng (aa s a) (uF s j)) - ∑ a ∈ range (nM s), (ip (lc 16 (cv ψ) fun a => lc ng (aa s a) (uF s j))) (et s a) ^ 2
  obtain ⟨u, U⟩ : ∃ u, lc 16 (cv ψ) (fun e => lc ng (aa s e) (uF s j)) = u := ⟨_, rfl⟩
  have b := X.o.fr.le ip_sy ip_pos u
  --> b : ∑ i ∈ range (4 + (nv s + k)), (ip (η i)) u ^ 2 ≤ (ip u) u
  rw [U, sc fun a ha => by rw [← X.eq a ha, ip_sy]] at e
  --> e : … = (ip u) u - ∑ i ∈ range (nM s), (ip (η i)) u ^ 2
  rw [← add_assoc, ← v, sum_range_add, ← le_sub_iff_add_le', ← e] at b
  --> b : ∑ x ∈ range k, (ip (η (nM s + x))) u ^ 2 ≤ bf 16 16 (fun e f => bf ng ng (Gg s j) (aa s e) (aa s f)) (cv ψ) (cv ψ)
  replace b : _ ≤ bf 16 16 (VG s j) (cv ψ) (cv ψ) := b
  --> b : ∑ x ∈ range k, (ip (η (nM s + x))) u ^ 2 ≤ bf 16 16 (VG s j) (cv ψ) (cv ψ)
  grw [← b]; rw [tail, ← add_assoc, ← v, sum_range_add, sum_range_add, add_sub_cancel_left, mul_add, sub_sub, sub_eq_add_neg]
  --> ⊢ … + -(dl 0 * ∑ x ∈ range k, ψ j (nM s + x) ^ 2 + (∑ x ∈ range k, (ip (η (nM s + x))) u ^ 2) / dl 0) ≤ 2 * ∑ x ∈ range (nv s), Gm s η ψ j (4 + x) + 2 * ∑ x ∈ range k, Gm s η ψ j (4 + (nv s + x))
  refine add_le_add (le_of_eq (congrArg _ ?_)) ?_
  --> ⊢ bf (nv s) 16 (fun a e => Go s e j (4 + a)) (sh4 (ψ j)) (cv ψ) = ∑ x ∈ range (nv s), Gm s η ψ j (4 + x)
  · rw [bf_row]; /-> ⊢ ∑ i ∈ range (nv s), sh4 (ψ j) i * ∑ j_1 ∈ range 16, cv ψ j_1 * Go s j_1 j (4 + i) = … -/ exact sc fun a ha => by simp only [Gm, lc_l, Go_eq H hs T X hj (a := 4+a) (by omega), sh4]
  --> ⊢ -(dl 0 * ∑ x ∈ range k, ψ j (nM s + x) ^ 2 + (∑ x ∈ range k, (ip (η (nM s + x))) u ^ 2) / dl 0) ≤ 2 * ∑ x ∈ range k, Gm s η ψ j (4 + (nv s + x))
  · simp only [mul_sum, sum_div, ← sum_add_distrib, ← sum_neg_distrib]; refine sle fun a ha => ?_
    --> a : ℕ;  ha : a < k
    --> ⊢ -(dl 0 * ψ j (nM s + a) ^ 2 + (ip (η (nM s + a))) u ^ 2 / dl 0) ≤ 2 * Gm s η ψ j (4 + (nv s + a))
    have : I2 (lc 16 (cv ψ) (gE s)) (tens (η j) (η (nM s + a))) = ip (η (nM s + a)) u := by
      rw [ip_sy, ← U, lc_l, lc_l]; refine sc fun e _ => ?_
      --> e : ℕ;  x✝ : e < 16
      --> ⊢ cv ψ e * (I2 (gE s e)) ((tens (η j)) (η (nM s + a))) = cv ψ e * (ip (lc ng (aa s e) (uF s j))) (η (nM s + a))
      rw [I_o H hs T X hj (by omega)]; /-> ⊢ cv ψ e * (… + EG s e j (nM s + a)) = cv ψ e * (ip (lc ng (aa s e) (uF s j))) (η (nM s + a)) -/ simp [EG, EP, show ¬ nM s + a < Mg by omega, show ¬ nM s + a < 4 by omega]
    rw [Gm, ← add_assoc, ← v, this]; field_simp; /-> ⊢ -(dl 0 ^ 2 * ψ j (nM s + a) ^ 2 + (ip (η (nM s + a))) u ^ 2) ≤ dl 0 * ψ j (nM s + a) * (ip (η (nM s + a))) u * 2 -/ linarith [sq_nonneg (dl 0 * ψ j (nM s + a) + ip (η (nM s + a)) u)]
lemma vvv_eq (ψ) : vvv s m η ψ = ∑ a ∈ range m, ∑ b ∈ range m, Gm s η ψ (4+a) (4+b) + (Nt s ψ - Nt s (flip ψ)) := by
  have z := H.1 s hs
  --> z : na s ≤ Mg ∧ 4 ≤ Mg ∧ Mg ≤ nM s ∧ nM s ≤ nn s
  have l := X.le
  --> l : nM s ≤ 4 + m
  have g : gv ≤ m := by unfold gv; /-> ⊢ Mg - 4 ≤ m -/ omega
  have lt (a) : 4 + a < Mg ↔ a < gv := by unfold gv; /-> ⊢ 4 + a < Mg ↔ a < Mg - 4 -/ omega
  have e := pq_r (I2 (lc 16 (cv ψ) (gE s))) (n := m) (k := m) (b := sh4 η) (b' := sh4 η) (c := fun a b => ψ (4+a) (4+b))
  --> e : (I2 (lc 16 (cv ψ) (gE s))) (pq m m (sh4 η) (sh4 η) fun a b => ψ (4 + a) (4 + b)) = ∑ j ∈ range m, ∑ a ∈ range m, ψ (4 + j) (4 + a) * (I2 (lc 16 (cv ψ) (gE s))) ((tens (sh4 η j)) (sh4 η a))
  refine Eq.trans ?_ (congrArg₂ (fun a b => a + (Nt s ψ - b)) e (cv_fl (V := ℝ) ψ _))
  --> ⊢ vvv s m η ψ = (I2 (lc 16 (cv ψ) (gE s))) (pq m m (sh4 η) (sh4 η) fun a b => ψ (4 + a) (4 + b)) + (Nt s ψ - ∑ e ∈ range 16, cv ψ e • ∑ a ∈ range gv, ∑ b ∈ range gv, flip ψ (4 + a) (4 + b) * GN s (ex 1 e) a b)
  rw [lc_l, Nt, ← sum_sub_distrib, ← sum_add_distrib]; refine sc fun e _ => ?_
  --> e : ℕ;  x✝ : e < 16
  --> ⊢ cv ψ e * (∑ a ∈ range gv, ∑ b ∈ range gv, ψ (4 + a) (4 + b) * GW s e a b + (I2 (gK s e)) (pv m (sh4 η) fun a b => ψ (4 + a) (4 + b))) = cv ψ e * (I2 (gE s e)) … + (cv ψ e * ∑ a ∈ range gv, ∑ b ∈ range gv, ψ (4 + a) (4 + b) * GN s e a b - …)
  have : I2 (gE s e) (pv m (sh4 η) fun a b => ψ (4+a) (4+b)) = I2 (gK s e) (pv m (sh4 η) fun a b => ψ (4+a) (4+b)) + ∑ a ∈ range gv, ∑ b ∈ range gv, ψ (4+a) (4+b) * (EG s e (4+a) (4+b) - GT s e (4+a) (4+b)) := by
    simp only [pv_pq, pq_r, ← sif _ g, ite_sum_zero, ← sum_add_distrib, sh4]; refine sc fun a ha => sc fun b hb => ?_
    --> a : ℕ;  ha : a < m;  b : ℕ;  hb : b < m
    --> ⊢ ψ (4 + a) (4 + b) * (I2 (gE s e)) ((tens (η (4 + a))) (η (4 + b))) = ψ (4 + a) (4 + b) * (I2 (gK s e)) ((tens (η (4 + a))) (η (4 + b))) + if a < gv then if b < gv then … else 0 else 0
    rw [I_g H hs T X (by omega) (by omega), gK, LinearMap.map_add₂, pv_pq, I_pq H hs X z.2.2.1 z.2.2.1 (by omega) (by omega)]
    --> ⊢ ψ (4 + a) (4 + b) * ((I2 (gA s e)) ((tens (η (4 + a))) (η (4 + b))) + EG s e (4 + a) (4 + b)) = ψ (4 + a) (4 + b) * ((I2 (gA s e)) ((tens (η (4 + a))) (η (4 + b))) + if 4 + a < Mg ∧ 4 + b < Mg then GT s e (4 + a) (4 + b) else 0) + …
    by_cases h : a < gv <;> by_cases g : b < gv <;> simp [h, g, lt, EG, EP]; /-> h : a < gv;  g : b < gv  ⊢ ψ (4 + a) (4 + b) * (… + (E2 s e (4 + a) (4 + b) + E2 s (ex 1 e) (4 + b) (4 + a))) = ψ (4 + a) (4 + b) * (… + GT s e (4 + a) (4 + b)) + ψ (4 + a) (4 + b) * (E2 s e (4 + a) (4 + b) + E2 s (ex 1 e) (4 + b) (4 + a) - GT s e (4 + a) (4 + b)) -/ ring
  rw [← pv_pq, this, sum_comm (f := fun a b => flip ψ _ _ * _)]; simp only [GW, flip, mul_add, mul_sub, sum_add_distrib, sum_sub_distrib, smul_eq_mul]; ring
lemma half_le (ψ) : ∃ y, Hf s m η ψ ≤ ∑ j ∈ range 4, ∑ a ∈ range 4, Gm s η ψ j a + 2 * ∑ j ∈ range 4, ∑ a ∈ range m, Gm s η ψ j (4+a) + vvv s m η ψ - bf 16 16 (VR s) (cv ψ) (cv ψ) +
    2 * (I2 (WW s y) (pv (4+m) η ψ) - R2 (WW s y) (lc 16 (cv ψ) (gE s))) - ∑ j ∈ range 4, bf (nv s) (nv s) (Rb s 0 j) (y j) (y j) := by
  have z := H.1 s hs
  --> z : na s ≤ Mg ∧ 4 ≤ Mg ∧ Mg ≤ nM s ∧ nM s ≤ nn s
  have l := X.le
  --> l : nM s ≤ 4 + m
  choose y h using fun j => BB_eq (s := s) j (sh4 (ψ j) - lc 16 (cv ψ) (rr s j))
  --> y : ℕ → ℕ → ℝ
  --> h : ∀ (j : ℕ), bf (nv s) (nv s) (BB s j) (sh4 (ψ j) - lc 16 (cv ψ) (rr s j)) (sh4 (ψ j) - lc 16 (cv ψ) (rr s j)) = 2 * ∑ a ∈ range (nv s), y j a * (sh4 (ψ j) - lc 16 (cv ψ) (rr s j)) a - bf (nv s) (nv s) (Rb s 0 j) (y j) (y j)
  use y
  --> ⊢ Hf s m η ψ ≤ ∑ j ∈ range 4, ∑ a ∈ range 4, Gm s η ψ j a + 2 * ∑ j ∈ range 4, ∑ a ∈ range m, Gm s η ψ j (4 + a) + vvv s m η ψ - bf 16 16 (VR s) (cv ψ) (cv ψ) + 2 * ((I2 (WW s y)) (pv (4 + m) η ψ) - (R2 (WW s y)) (lc 16 (cv ψ) (gE s))) - ∑ j ∈ range 4, bf (nv s) (nv s) (Rb s 0 j) (y j) (y j)
  have a : I2 (WW s y) (pv (4+m) η ψ) - R2 (WW s y) (lc 16 (cv ψ) (gE s)) = ∑ j ∈ range 4, ∑ a ∈ range (nv s), y j a * (sh4 (ψ j) - lc 16 (cv ψ) (rr s j)) a := by
    simp only [WW, pq_l, ← sum_sub_distrib, ← mul_sub]; refine sc fun j hj => sc fun a ha => congrArg _ (congrArg₂ (· - ·) ?_ ?_) <;> rw [nv] at ha
    --> j : ℕ;  hj : j < 4;  a : ℕ;  ha : a < nM s - 4
    --> ⊢ (I2 ((tens (et s j)) (et s (4 + a)))) (pv (4 + m) η ψ) = sh4 (ψ j) a
    · rw [← X.eq j (by omega), ← X.eq (4+a) (by omega), pv_pq, pq_r, sc fun p hp => sc fun q hq => by rw [I2_tens, X.o j (by omega) p hp, X.o _ (by omega) q hq]]
      --> ⊢ ∑ i ∈ range (4 + m), ∑ i_1 ∈ range (4 + m), ψ i i_1 * ((if j = i then 1 else 0) * if 4 + a = i_1 then 1 else 0) = sh4 (ψ j) a
      simp [show a < m by omega, show j < 4+m by omega, sh4]
    --> j : ℕ;  hj : j < 4;  a : ℕ;  ha : a < nM s - 4
    --> ⊢ (R2 ((tens (et s j)) (et s (4 + a)))) (lc 16 (cv ψ) (gE s)) = lc 16 (cv ψ) (rr s j) a
    · rw [lc_r, lc_ap]; /-> ⊢ ∑ i ∈ range 16, cv ψ i * … (gE s i) = (fun i => ∑ p ∈ range 16, cv ψ p * rr s j p i) a -/ exact sc fun e _ => by rw [gE, map_add, rr, rT_eq H hs hj (by omega), rO_eq H hs hj (by omega)]
  have b : bf 16 16 (fun e f => Go s f (e/4) (e%4)) (cv ψ) (cv ψ) = ∑ j ∈ range 4, ∑ a ∈ range 4, Gm s η ψ j a := by
    rw [← sdm, bf_row]; /-> ⊢ ∑ i ∈ range 16, cv ψ i * ∑ j ∈ range 16, cv ψ j * Go s j (i / 4) (i % 4) = ∑ i ∈ range (4 * 4), Gm s η ψ (i / 4) (i % 4) -/ exact sc fun e he => by simp only [Gm, lc_l, Go_eq H hs T X (j := e/4) (a := e%4) (by omega) (by omega)]; /-> e : ℕ;  he : e < 16  ⊢ cv ψ e * ∑ j ∈ range 16, cv ψ j * Go s j (e / 4) (e % 4) = ψ (e / 4) (e % 4) * ∑ j ∈ range 16, cv ψ j * Go s j (e / 4) (e % 4) -/ rfl
  have c := sle fun j => ov_le H hs T X ψ (j := j)
  --> c : ∑ i ∈ range 4, (2 * bf (nv s) 16 (fun a e => Go s e i (4 + a)) (sh4 (ψ i)) (cv ψ) - dl 0 * tail s m (ψ i) - bf 16 16 (VG s i) (cv ψ) (cv ψ) / dl 0) ≤ ∑ i ∈ range 4, 2 * ∑ a ∈ range m, Gm s η ψ i (4 + a)
  have d := sc (n := 4) fun j _ => h j
  --> d : ∑ i ∈ range 4, bf (nv s) (nv s) (BB s i) (sh4 (ψ i) - lc 16 (cv ψ) (rr s i)) (sh4 (ψ i) - lc 16 (cv ψ) (rr s i)) = ∑ i ∈ range 4, (2 * ∑ a ∈ range (nv s), y i a * (sh4 (ψ i) - lc 16 (cv ψ) (rr s i)) a - bf (nv s) (nv s) (Rb s 0 i) (y i) (y i))
  rw [a, Hf]; unfold Vo Ov LM
  --> ⊢ bf 16 16 (fun e f => Go s f (e / 4) (e % 4) - VR s e f + ∑ j ∈ range 4, (VB s j e f - VG s j e f / dl 0)) (cv ψ) (cv ψ) + ∑ j ∈ range 4, (2 * bf (nv s) 16 (fun a e => Go s e j (4 + a) - Br s j e a) (sh4 (ψ j)) (cv ψ) + bf (nv s) (nv s) (BB s j) (sh4 (ψ j)) (sh4 (ψ j)) - dl 0 * tail s m (ψ j)) + vvv s m η ψ ≤ … + 2 * ∑ j ∈ range 4, ∑ a ∈ range (nv s), y j a * (sh4 (ψ j) - lc 16 (cv ψ) (rr s j)) a - …
  simp only [LM_eq, bf_add, bf_sub, bf_sum, bf_div, sum_add_distrib, sum_sub_distrib, ← mul_sum] at c d ⊢
  --> c : 2 * ∑ i ∈ range 4, … - dl 0 * ∑ i ∈ range 4, tail s m (ψ i) - ∑ x ∈ range 4, bf 16 16 (VG s x) (cv ψ) (cv ψ) / dl 0 ≤ 2 * ∑ i ∈ range 4, ∑ a ∈ range m, Gm s η ψ i (4 + a)
  --> d : ∑ x ∈ range 4, bf (nv s) (nv s) (BB s x) (sh4 (ψ x)) (sh4 (ψ x)) - 2 * ∑ i ∈ range 4, bf (nv s) 16 (fun a e => Br s i e a) (sh4 (ψ i)) (cv ψ) + ∑ x ∈ range 4, bf 16 16 (VB s x) (cv ψ) (cv ψ) = 2 * ∑ i ∈ range 4, … - ∑ x ∈ range 4, bf (nv s) (nv s) (Rb s 0 x) (y x) (y x)
  --> ⊢ (long)
  linarith
lemma two_body (ψ) : Hf s m η ψ + Hf s m η (flip ψ) ≤ V2 (pv (4+m) η ψ) (pv (4+m) η ψ) := by
  obtain ⟨y, h⟩ := half_le H hs T X ψ
  --> y : ℕ → ℕ → ℝ
  --> h : Hf s m η ψ ≤ ∑ j ∈ range 4, ∑ a ∈ range 4, Gm s η ψ j a + 2 * ∑ j ∈ range 4, ∑ a ∈ range m, Gm s η ψ j (4 + a) + vvv s m η ψ - bf 16 16 (VR s) (cv ψ) (cv ψ) + 2 * ((I2 (WW s y)) (pv (4 + m) η ψ) - (R2 (WW s y)) (lc 16 (cv ψ) (gE s))) - ∑ j ∈ range 4, bf (nv s) (nv s) (Rb s 0 j) (y j) (y j)
  obtain ⟨y', h'⟩ := half_le H hs T X (flip ψ)
  --> y' : ℕ → ℕ → ℝ
  --> h' : Hf s m η (flip ψ) ≤ ∑ j ∈ range 4, ∑ a ∈ range 4, Gm s η (flip ψ) j a + 2 * ∑ j ∈ range 4, ∑ a ∈ range m, Gm s η (flip ψ) j (4 + a) + vvv s m η (flip ψ) - bf 16 16 (VR s) (cv (flip ψ)) (cv (flip ψ)) + 2 * ((I2 (WW s y')) (pv (4 + m) η (flip ψ)) - (R2 (WW s y')) (lc 16 (cv (flip ψ)) (gE s))) - ∑ j ∈ range 4, bf (nv s) (nv s) (Rb s 0 j) (y' j) (y' j)
  have ff : flip (flip ψ) = ψ := rfl
  have G : lc 16 (cv (flip ψ)) (gE s) = sw (lc 16 (cv ψ) (gE s)) := by unfold gE; simp only [lc_ad, sg_lc, ff, map_add, sw_sw]; /-> ⊢ lc 16 (cv (flip ψ)) (eT s) + sw (lc 16 (cv ψ) (eT s)) + (lc 16 (cv (flip ψ)) (eO s) + sw (lc 16 (cv ψ) (eO s))) = sw (lc 16 (cv ψ) (eT s)) + lc 16 (cv (flip ψ)) (eT s) + (sw (lc 16 (cv ψ) (eO s)) + lc 16 (cv (flip ψ)) (eO s)) -/ abel
  have P : pv (4+m) η (flip ψ) = sw (pv (4+m) η ψ) := by simp only [pv, map_sum, map_smul, sw_tens]; /-> ⊢ ∑ p ∈ range (4 + m), ∑ q ∈ range (4 + m), flip ψ p q • (tens (η p)) (η q) = ∑ x ∈ range (4 + m), ∑ x_1 ∈ range (4 + m), ψ x x_1 • (tens (η x_1)) (η x) -/ exact sum_comm
  have M (p q) : Gm s η (flip ψ) p q = Gm s η ψ q p := by rw [Gm, G, I2_sw, sw_tens]; /-> ⊢ flip ψ p q * (I2 (lc 16 (cv ψ) (gE s))) ((tens (η q)) (η p)) = Gm s η ψ q p -/ rfl
  have R : R2 (lc 16 (cv ψ) (gE s)) (lc 16 (cv ψ) (gE s)) = bf 16 16 (VR s) (cv ψ) (cv ψ) + bf 16 16 (VR s) (cv (flip ψ)) (cv (flip ψ)) := by
    unfold gE; rw [lc_ad, R2_sy.ad, R2_sy (lc 16 _ (sg (eT s))) (lc 16 _ (sg (eO s)))]; simp only [VR_eq H hs, sg_lc, ff, map_add, LinearMap.add_apply, R2_sw, sw_sw]; ring
  have I : I2 (lc 16 (cv ψ) (gE s)) (pv (4+m) η ψ) = ∑ p ∈ range (4+m), ∑ q ∈ range (4+m), Gm s η ψ p q := pq_r _
  have D := V2_dual (WW s y + sw (WW s y') + lc 16 (cv ψ) (gE s)) (pv (4+m) η ψ)
  --> D : 2 * (I2 (WW s y + sw (WW s y') + lc 16 (cv ψ) (gE s))) (pv (4 + m) η ψ) ≤ (R2 (WW s y + sw (WW s y') + lc 16 (cv ψ) (gE s))) (WW s y + sw (WW s y') + lc 16 (cv ψ) (gE s)) + (V2 (pv (4 + m) η ψ)) (pv (4 + m) η ψ)
  grw [R2_sy.ad, WW_le H hs T] at D
  --> D : … ≤ ∑ j ∈ range 4, bf (nv s) (nv s) (Rb s 0 j) (y j) (y j) + ∑ j ∈ range 4, bf (nv s) (nv s) (Rb s 0 j) (y' j) (y' j) + 2 * (R2 (WW s y + sw (WW s y'))) (lc 16 (cv ψ) (gE s)) + (R2 (lc 16 (cv ψ) (gE s))) (lc 16 (cv ψ) (gE s)) + …
  simp only [LinearMap.map_add₂, I2_sw, R2_sw] at D
  --> D : 2 * ((I2 (WW s y)) (pv (4 + m) η ψ) + (I2 (WW s y')) (sw (pv (4 + m) η ψ)) + (I2 (lc 16 (cv ψ) (gE s))) (pv (4 + m) η ψ)) ≤ … + 2 * ((R2 (WW s y)) (lc 16 (cv ψ) (gE s)) + (R2 (WW s y')) (sw (lc 16 (cv ψ) (gE s)))) + … + …
  simp only [vvv_eq H hs T X, M, G, P, ff] at h h'
  --> h : Hf s m η ψ ≤ … + (∑ a ∈ range m, ∑ b ∈ range m, Gm s η ψ (4 + a) (4 + b) + (Nt s ψ - Nt s (flip ψ))) - bf 16 16 (VR s) (cv ψ) (cv ψ) + … - …
  --> h' : Hf s m η (flip ψ) ≤ ∑ x ∈ range 4, ∑ x_1 ∈ range 4, Gm s η ψ x_1 x + 2 * ∑ x ∈ range 4, ∑ x_1 ∈ range m, Gm s η ψ (4 + x_1) x + (∑ x ∈ range m, ∑ x_1 ∈ range m, Gm s η ψ (4 + x_1) (4 + x) + (Nt s (flip ψ) - Nt s ψ)) - … + 2 * ((I2 (WW s y')) (sw (pv (4 + m) η ψ)) - (R2 (WW s y')) (sw (lc 16 (cv ψ) (gE s)))) - …
  simp only [sum_range_add _ 4 m, sum_add_distrib] at I
  --> I : … = ∑ x ∈ range 4, ∑ q ∈ range 4, Gm s η ψ x q + ∑ x ∈ range 4, ∑ x_1 ∈ range m, Gm s η ψ x (4 + x_1) + (∑ x ∈ range m, ∑ q ∈ range 4, Gm s η ψ (4 + x) q + ∑ x ∈ range m, ∑ x_1 ∈ range m, Gm s η ψ (4 + x) (4 + x_1))
  rw [sum_comm (f := fun p q => Gm s η ψ q p), sum_comm (f := fun p q => Gm s η ψ (4+q) p), sum_comm (f := fun p q => Gm s η ψ (4+q) (4+p))] at h'
  --> h' : Hf s m η (flip ψ) ≤ ∑ y ∈ range 4, ∑ x ∈ range 4, Gm s η ψ y x + 2 * ∑ y ∈ range m, ∑ x ∈ range 4, Gm s η ψ (4 + y) x + (∑ y ∈ range m, ∑ x ∈ range m, Gm s η ψ (4 + y) (4 + x) + (Nt s (flip ψ) - Nt s ψ)) - … + … - …
  linarith
end SG
end
end

-- Module Low
def Low.Facts : Prop :=
  (∀ «s» : ℕ, «s» < (2 : ℕ) → (∀ «J» : ℕ, «J» < (81 : ℕ) → (((0 : ℝ) ≤ (Numerics.«th» «s» «J»)) ∧ (((Numerics.«th» «s» «J») ≤ (1 : ℝ)) ∧ (((0 : ℝ) < (Numerics.«kJ» «s» «J»)) ∧ ((0 : ℝ) ≤ (((Numerics.«De» «s» «J») - (Numerics.«EJ» «s» «J»)) - ((∑ «j» ∈ Finset.range (4 : ℕ), … (the rest restates the numerics in Lean)
section
noncomputable section
namespace SG
open QM Finset Numerics CI set_option maxHeartbeats 100000

section
variable (s m : ℕ) (η : ℕ → TF) (J : ℕ) (X x : ℕ → ℝ)
def Oj (j n : ℕ) : ℝ := 2 * bf (nv s) 16 (LM s j) (sh4 x) (fun e => X (j*16+e)) + n * (bf (nv s) (nv s) (BB s j) (sh4 x) (sh4 x) - dl 0 * tail s m x)
def Rm : ℝ := hh (lc (4+m) x η) (lc (4+m) x η) + ∑ j ∈ range 4, Oj s m X x j (dig J j) + ∑ a ∈ range m, (De s J - ga s J * oq s 1 a^2) * x (4+a)^2 - bf 68 68 (CJ s J) X X
def PW' := (range (2*(4+m))).powerset
variable (u : Vec) (σ τ : ℕ) (S : Finset ℕ)
def x1 (i : ℕ) := ann (2*i+τ) u S
def x2 (p q : ℕ) := ann (2*q+τ) (ann (2*p+σ) u) S
def x4 (j k l : ℕ) := ∑ σ ∈ range 2, cre (2*j+σ) (ann (2*k+σ) (ann (2*l+τ) u)) S
def x3 (μ : ℕ) := if μ < 64 then x4 u τ S (μ/16) (μ/4%4) (μ%4) else x1 u τ S (μ%4)
def nj (j : ℕ) : ℕ := (if 2*j ∈ S then 1 else 0) + if 2*j+1 ∈ S then 1 else 0
def pS : ℕ := ∑ j ∈ range 4, nj S j * 3^j
def vc : ℕ := ∑ p ∈ S, if 8 ≤ p then 1 else 0
def wc (g : ℕ → ℝ) : ℝ := ∑ p ∈ S, if 8 ≤ p then g (p/2-4) else 0
def wS : ℝ := wc S (oq s 1 ·^2)
def loc (ω : ℝ) : ℝ := (VNN - EL s) * (u S * u S) - (vc S * De s (pS S) - ω * ga s (pS S)) * u S^2 + (∑ τ ∈ range 2, bf 68 68 (CJ s (pS S)) (x3 u τ S) (x3 u τ S) +
  ∑ σ ∈ range 2, ∑ τ ∈ range 2, bf 16 16 (VJ s (vc S) ω (pS S)) (cv (x2 u σ τ S)) (cv (x2 u σ τ S)))
end
variable {s m J : ℕ} {η : ℕ → TF} {X x : ℕ → ℝ} {u : Vec}
lemma sm2 (f : ℕ → ℝ) : ∑ i ∈ range 2, f i = f 0 + f 1 := by simp [sum_range_succ]
lemma sm4 {M : Type} [AddCommMonoid M] (f : ℕ → M) : ∑ i ∈ range 4, f i = f 0 + f 1 + f 2 + f 3 := by simp [sum_range_succ]
lemma pS_eq (S) : pS S < 81 ∧ ∀ j < 4, dig (pS S) j = nj S j := by
  have h (j) : nj S j ≤ 2 := by unfold nj; /-> ⊢ ((if 2 * j ∈ S then 1 else 0) + if 2 * j + 1 ∈ S then 1 else 0) ≤ 2 -/ split_ifs <;> omega
  have := h 0; have := h 1; have := h 2; have := h 3
  --> this✝² : nj S 0 ≤ 2;  this✝¹ : nj S 1 ≤ 2;  this✝ : nj S 2 ≤ 2;  this : nj S 3 ≤ 2
  simp only [pS, dig, sm4]
  --> ⊢ nj S 0 * 3 ^ 0 + nj S 1 * 3 ^ 1 + nj S 2 * 3 ^ 2 + nj S 3 * 3 ^ 3 < 81 ∧ ∀ j < 4, (nj S 0 * 3 ^ 0 + nj S 1 * 3 ^ 1 + nj S 2 * 3 ^ 2 + nj S 3 * 3 ^ 3) / 3 ^ j % 3 = nj S j
  exact ⟨by omega, fun j hj => by interval_cases j <;> omega⟩
lemma pS_ins (b τ S) : pS (insert (2*(4+b)+τ) S) = pS S := sc fun j hj => by
  --> ⊢ nj (insert (2 * (4 + b) + τ) S) j * 3 ^ j = nj S j * 3 ^ j
  simp only [nj, mem_insert, show 2*j ≠ 2*(4+b)+τ by omega, show 2*j+1 ≠ 2*(4+b)+τ by omega, false_or]
lemma bf_win {n o p k l} (A : ℕ → ℕ → ℝ) {z x y : ℕ → ℝ} (hx : ∀ i < k, z (o+i) = x i) (hy : ∀ j < l, z (p+j) = y j) (h : o+k ≤ n ∧ p+l ≤ n) :
    bf n n (fun i j => if (o ≤ i ∧ i < o+k) ∧ (p ≤ j ∧ j < p+l) then A (i-o) (j-p) else 0) z z = bf k l A x y := by
  rw [bf_blk h.1 h.2]; /-> ⊢ (bf k l (fun i j => A (o + i - o) (p + j - p)) (fun i => z (o + i)) fun j => z (p + j)) = bf k l A x y -/ exact bf_congr (by simp) hx hy
lemma Rm_sm {c : ℝ} (h : c = 0 ∨ c = 1 ∨ c = -1) : Rm s m η J (fun i => c * X i) (fun i => c * x i) = c * c * Rm s m η J X x := by
  rcases h with rfl | rfl | rfl
  --> ⊢ (Rm s m η J (fun i => 0 * X i) fun i => 0 * x i) = 0 * 0 * Rm s m η J X x
  · simp [Rm, Oj, lc, bf, tail, sh4]
  --> ⊢ (Rm s m η J (fun i => 1 * X i) fun i => 1 * x i) = 1 * 1 * Rm s m η J X x
  · simp only [one_mul]
  --> ⊢ (Rm s m η J (fun i => -1 * X i) fun i => -1 * x i) = -1 * -1 * Rm s m η J X x
  · have : lc (4+m) (fun i => -x i) η = -lc (4+m) x η := by simp [lc]
    simp only [neg_mul, one_mul, neg_neg, Rm, this, map_neg, LinearMap.neg_apply, Oj, bf, tail, sh4, mul_neg, neg_sq]
lemma x_key {j} (hj : j < 4) (τ q k l) : ∑ σ ∈ range 2, ∑ S ∈ PW' m, x2 u σ τ S j q * x2 u σ τ S k l = ∑ S ∈ PW' m, x1 u τ S q * x4 u τ S j k l := by
  simp only [x4, mul_sum]; rw [sum_comm (s := PW' m)]; refine sc fun σ hσ => ?_
  --> σ : ℕ;  hσ : σ < 2
  --> ⊢ … = ∑ x ∈ PW' m, x1 u τ x q * (cre (2 * j + σ)) ((ann (2 * k + σ)) ((ann (2 * l + τ)) u)) x
  have := dot_cre (M := 2*(4+m)) (p := 2*j+σ) (by omega) (ann (2*k+σ) (ann (2*l+τ) u)) (ann (2*q+τ) u)
  --> this : ((dot (2 * (4 + m))) ((cre (2 * j + σ)) ((ann (2 * k + σ)) ((ann (2 * l + τ)) u)))) ((ann (2 * q + τ)) u) = ((dot (2 * (4 + m))) ((ann (2 * k + σ)) ((ann (2 * l + τ)) u))) ((ann (2 * j + σ)) ((ann (2 * q + τ)) u))
  rw [dot_comm, dot_comm (ann (2*k+σ) _), dot_apply, dot_apply] at this
  --> this : ∑ A ∈ (range (2 * (4 + m))).powerset, (ann (2 * q + τ)) u A * (cre (2 * j + σ)) … A = ∑ A ∈ (range (2 * (4 + m))).powerset, (ann (2 * j + σ)) ((ann (2 * q + τ)) u) A * (ann (2 * k + σ)) ((ann (2 * l + τ)) u) A
  simp only [x2, x1, ann_ann (2*q+τ) (2*j+σ), ann_ann (2*l+τ) (2*k+σ), Pi.neg_apply, neg_mul_neg]
  --> ⊢ ∑ x ∈ PW' m, (ann (2 * j + σ)) ((ann (2 * q + τ)) u) x * (ann (2 * k + σ)) ((ann (2 * l + τ)) u) x = ∑ x ∈ PW' m, (ann (2 * q + τ)) u x * …
  exact this.symm
lemma x4_d (τ S j l) : x4 u τ S j j l = nj S j * x1 u τ S l := by
  have this (p v) : cre p (ann p v) S = if p ∈ S then v S else 0 := by
    rw [cre_apply]; split_ifs with h
    --> h : p ∈ S  ⊢ phase p S * (ann p) v (S.erase p) = v S
    · simp [ann_apply, phase_erase h, insert_erase h, ← mul_assoc, phase_mul_self]
    --> h : p ∉ S  ⊢ 0 = 0
    · rfl
  simp [x4, this, sm2, nj, x1, add_mul]
lemma bf_mv {P : Finset (Finset ℕ)} (n k A) (x y : ℕ → Finset ℕ → ℕ → ℝ) (x' y' : Finset ℕ → ℕ → ℝ) (c : Finset ℕ → ℝ)
    (h : ∀ a, ∀ b < k, ∑ σ ∈ range 2, ∑ S ∈ P, x σ S a * y σ S b = ∑ S ∈ P, x' S a * (c S * y' S b)) :
    ∑ σ ∈ range 2, ∑ S ∈ P, bf n k A (x σ S) (y σ S) = ∑ S ∈ P, c S * bf n k A (x' S) (y' S) := by
  simp only [bf, mul_sum, sm2, ← sum_add_distrib] at h ⊢
  --> h : ∀ (a b : ℕ), b < k → ∑ x_1 ∈ P, (x 0 x_1 a * y 0 x_1 b + x 1 x_1 a * y 1 x_1 b) = ∑ S ∈ P, x' S a * (c S * y' S b)
  --> ⊢ ∑ x_1 ∈ P, ∑ x_2 ∈ range n, ∑ x_3 ∈ range k, (x 0 x_1 x_2 * A x_2 x_3 * y 0 x_1 x_3 + x 1 x_1 x_2 * A x_2 x_3 * y 1 x_1 x_3) = ∑ S ∈ P, ∑ x ∈ range n, ∑ i ∈ range k, c S * (x' S x * A x i * y' S i)
  rw [sum_comm, sum_comm (s := P)]; refine sc fun a _ => ?_
  --> a : ℕ;  x✝ : a < n
  --> ⊢ ∑ x_1 ∈ P, ∑ x_2 ∈ range k, (x 0 x_1 a * A a x_2 * y 0 x_1 x_2 + x 1 x_1 a * A a x_2 * y 1 x_1 x_2) = ∑ x ∈ P, ∑ i ∈ range k, c x * (x' x a * A a i * y' x i)
  rw [sum_comm, sum_comm (s := P)]; refine sc fun b hb => ?_
  --> b : ℕ;  hb : b < k
  --> ⊢ ∑ x_1 ∈ P, (x 0 x_1 a * A a b * y 0 x_1 b + x 1 x_1 a * A a b * y 1 x_1 b) = ∑ x ∈ P, c x * (x' x a * A a b * y' x b)
  have := congrArg (A a b * ·) (h a b hb)
  --> this : A a b * ∑ x_1 ∈ P, (x 0 x_1 a * y 0 x_1 b + x 1 x_1 a * y 1 x_1 b) = A a b * ∑ S ∈ P, x' S a * (c S * y' S b)
  simp only [mul_sum] at this
  --> this : ∑ i ∈ P, A a b * (x 0 i a * y 0 i b + x 1 i a * y 1 i b) = ∑ i ∈ P, A a b * (x' i a * (c i * y' i b))
  exact (sum_congr rfl fun _ _ => by ring).trans (this.trans (sum_congr rfl fun _ _ => by ring))
lemma Ov_sum {j} (hj : j < 4) (τ) : ∑ σ ∈ range 2, ∑ S ∈ PW' m, Ov s m j (cv (x2 u σ τ S)) (x2 u σ τ S j) = ∑ S ∈ PW' m, Oj s m (x3 u τ S) (x1 u τ S) j (dig (pS S) j) := by
  have q (n A) (f : ℕ → ℕ) := bf_mv (P := PW' m) n n A (fun σ S a => x2 u σ τ S j (f a)) (fun σ S a => x2 u σ τ S j (f a)) (fun S a => x1 u τ S (f a)) (fun S a => x1 u τ S (f a)) (fun S => nj S j)
    fun a b _ => by simp only [x_key hj, x4_d]
  --> q : ∀ (n : ℕ) (A : ℕ → ℕ → ℝ) (f : ℕ → ℕ), (∑ σ ∈ range 2, ∑ S ∈ PW' m, bf n n A (fun a => x2 u σ τ S j (f a)) fun a => x2 u σ τ S j (f a)) = ∑ S ∈ PW' m, ↑(nj S j) * bf n n A (fun a => x1 u τ S (f a)) fun a => x1 u τ S (f a)
  have r (n) := q n (fun i j => if i = j then 1 else 0) id
  --> r : ∀ (n : ℕ), (∑ σ ∈ range 2, ∑ S ∈ PW' m, bf n n (fun i j => if i = j then 1 else 0) (fun a => x2 u σ τ S j (id a)) fun a => x2 u σ τ S j (id a)) = ∑ S ∈ PW' m, ↑(nj S j) * bf n n (fun i j => if i = j then 1 else 0) (fun a => x1 u τ S (id a)) fun a => x1 u τ S (id a)
  have l := bf_mv (P := PW' m) (nv s) 16 (LM s j) (fun σ S => sh4 (x2 u σ τ S j)) (fun σ S => cv (x2 u σ τ S)) (fun S => sh4 (x1 u τ S)) (fun S e => x3 u τ S (j*16+e)) (fun S => 1)
    fun a b hb => by simp only [sh4, cv, x_key hj, one_mul, x3, if_pos (show j*16+b < 64 by omega), dv hb, show (j*16+b)/4%4 = b/4 by omega, show (j*16+b)%4 = b%4 by omega]
  --> l : ∑ σ ∈ range 2, ∑ S ∈ PW' m, bf (nv s) 16 (LM s j) (sh4 (x2 u σ τ S j)) (cv (x2 u σ τ S)) = ∑ S ∈ PW' m, 1 * bf (nv s) 16 (LM s j) (sh4 (x1 u τ S)) fun e => x3 u τ S (j * 16 + e)
  simp only [bf_diag, one_mul, id] at r l
  --> r : ∀ (n : ℕ), ∑ x ∈ range 2, ∑ x_1 ∈ PW' m, ∑ x_2 ∈ range n, x2 u x τ x_1 j x_2 ^ 2 = ∑ x ∈ PW' m, ↑(nj x j) * ∑ x_1 ∈ range n, x1 u τ x x_1 ^ 2
  --> l : … = ∑ x ∈ PW' m, bf (nv s) 16 (LM s j) (sh4 (x1 u τ x)) fun e => x3 u τ x (j * 16 + e)
  have b := q (nv s) (BB s j) (4+·)
  --> b : (∑ σ ∈ range 2, ∑ S ∈ PW' m, bf (nv s) (nv s) (BB s j) (fun a => x2 u σ τ S j (4 + a)) fun a => x2 u σ τ S j (4 + a)) = ∑ S ∈ PW' m, ↑(nj S j) * bf (nv s) (nv s) (BB s j) (fun a => x1 u τ S (4 + a)) fun a => x1 u τ S (4 + a)
  simp only [Ov, Oj, (pS_eq _).2 j hj, tail, mul_sub, mul_left_comm _ (dl 0), sum_add_distrib, sum_sub_distrib, ← mul_sum, l, r]
  unfold sh4; rw [b]; ring
lemma wS_nn (S) : 0 ≤ wS s S := by unfold wS wc; /-> ⊢ 0 ≤ ∑ p ∈ S, if 8 ≤ p then (fun x => oq s 1 x ^ 2) (p / 2 - 4) else 0 -/ positivity
lemma wc_af {S g} (a c : ℝ) (h : ∀ b, g b = a + c * oq s 1 b^2) : wc S g = vc S * a + c * wS s S := by
  simp only [wS, wc, vc, Nat.cast_sum, sum_mul, mul_sum, ← sum_add_distrib, h]; /-> ⊢ (∑ x ∈ S, if 8 ≤ x then a + c * oq s 1 (x / 2 - 4) ^ 2 else 0) = ∑ x ∈ S, (↑(if 8 ≤ x then 1 else 0) * a + c * if 8 ≤ x then oq s 1 (x / 2 - 4) ^ 2 else 0) -/ exact sum_congr rfl fun p _ => by split_ifs <;> simp
lemma shf (f : ℕ → Finset ℕ → ℝ) : ∑ τ ∈ range 2, ∑ S ∈ PW' m, ∑ b ∈ range m, (if 2*(4+b)+τ ∈ S then 0 else f b (insert (2*(4+b)+τ) S)) = ∑ S ∈ PW' m, wc S (f · S) := by
  have a (f : Finset ℕ → ℝ) {v} (h : v < 2*(4+m)) : ∑ S ∈ PW' m, (if v ∈ S then 0 else f (insert v S)) = ∑ S ∈ PW' m, if v ∈ S then f S else 0 := by
    rw [PW', ← insert_erase (mem_range.2 h)]
    --> ⊢ (∑ S ∈ (insert v ((range (2 * (4 + m))).erase v)).powerset, if v ∈ S then 0 else f (insert v S)) = ∑ S ∈ (insert v ((range (2 * (4 + m))).erase v)).powerset, if v ∈ S then f S else 0
    simp only [sum_powerset_insert (notMem_erase _ _), ← sum_add_distrib]
    --> ⊢ ∑ x ∈ ((range (2 * (4 + m))).erase v).powerset, ((if v ∈ x then 0 else f (insert v x)) + if v ∈ insert v x then 0 else f (insert v (insert v x))) = ∑ x ∈ ((range (2 * (4 + m))).erase v).powerset, ((if v ∈ x then f x else 0) + if v ∈ insert v x then f (insert v x) else 0)
    refine sum_congr rfl fun S hS => ?_
    --> S : Finset ℕ;  hS : S ∈ ((range (2 * (4 + m))).erase v).powerset
    --> ⊢ ((if v ∈ S then 0 else f (insert v S)) + if v ∈ insert v S then 0 else f (insert v (insert v S))) = (if v ∈ S then f S else 0) + if v ∈ insert v S then f (insert v S) else 0
    have : v ∉ S := fun h => notMem_erase _ _ (mem_powerset.1 hS h)
    simp [this]
  trans ∑ τ ∈ range 2, ∑ S ∈ PW' m, ∑ b ∈ range m, if 2*(4+b)+τ ∈ S then f b S else 0
  --> ⊢ … = ∑ τ ∈ range 2, ∑ S ∈ PW' m, ∑ b ∈ range m, if 2 * (4 + b) + τ ∈ S then f b S else 0
  · refine sc fun τ _ => ?_
    --> τ : ℕ;  x✝ : τ < 2  ⊢ (∑ S ∈ PW' m, …) = …
    rw [sum_comm, sum_comm (s := PW' m)]; /-> ⊢ (∑ y ∈ range m, ∑ x ∈ PW' m, if 2 * (4 + y) + τ ∈ x then 0 else f y (insert (2 * (4 + y) + τ) x)) = ∑ y ∈ range m, ∑ x ∈ PW' m, if 2 * (4 + y) + τ ∈ x then f y x else 0 -/ exact sc fun b _ => a (f b) (by omega)
  --> ⊢ (∑ τ ∈ range 2, ∑ S ∈ PW' m, ∑ b ∈ range m, if 2 * (4 + b) + τ ∈ S then f b S else 0) = ∑ S ∈ PW' m, wc S fun x => f x S
  rw [sum_comm]; refine sum_congr rfl fun S hS => ?_
  --> S : Finset ℕ;  hS : S ∈ PW' m
  --> ⊢ (∑ x ∈ range 2, ∑ b ∈ range m, if 2 * (4 + b) + x ∈ S then f b S else 0) = wc S fun x => f x S
  have e (g : ℕ → ℝ) : ∑ p ∈ S, g p = ∑ p ∈ range (2*(4+m)), if p ∈ S then g p else 0 := by rw [sum_ite_mem, inter_eq_right.2 (mem_powerset.1 hS)]
  rw [wc, e, s2n]; refine sc fun τ _ => ?_
  --> τ : ℕ;  x✝ : τ < 2
  --> ⊢ (∑ b ∈ range m, if 2 * (4 + b) + τ ∈ S then f b S else 0) = ∑ i ∈ range (4 + m), if 2 * i + τ ∈ S then if 8 ≤ 2 * i + τ then f ((2 * i + τ) / 2 - 4) S else 0 else 0
  rw [sum_range_add, sz (n := 4) fun i _ => by simp [show ¬ 8 ≤ 2*i+τ by omega], zero_add]
  --> ⊢ … = ∑ x ∈ range m, if 2 * (4 + x) + τ ∈ S then if 8 ≤ 2 * (4 + x) + τ then f ((2 * (4 + x) + τ) / 2 - 4) S else 0 else 0
  exact sc fun b _ => by simp [show 8 ≤ 2*(4+b)+τ by omega, show (2*(4+b)+τ)/2-4 = b by omega]
lemma GY_eq {x : ℕ} (h : x ≤ tJ s J) : CY s x J = CYG s x (kJ s J) (YJ s J) := by
  have : tJ s J ≤ s := by unfold tJ; /-> ⊢ (if ∑ j ∈ range 4, dig J j = 4 then s else 0) ≤ s -/ split_ifs <;> omega
  ext e f; rw [CY, CYG]; congr 1; simp only [GY, GYG, bf, if_pos h, sum_div]; symm; rw [sum_comm]; refine sc fun a ha => ?_
  --> e f a : ℕ;  ha : a < gv
  --> ⊢ ∑ x_1 ∈ range gv, ∑ i ∈ range gv, GW s e a x_1 * YJ s J a i * GW s f i x_1 / (1 + oq s x x_1 ^ 2) = ∑ b ∈ range (a + 1), YJ s J a b * GY0 s x e f a b
  rw [sum_comm, scut (k := a+1) ha fun b _ h => by simp [YJ, show ¬ b ≤ a by omega]]
  --> ⊢ ∑ i ∈ range (a + 1), ∑ x_1 ∈ range gv, … = …
  refine sc fun b hb => ?_
  --> b : ℕ;  hb : b < a + 1
  --> ⊢ ∑ x_1 ∈ range gv, GW s e a x_1 * YJ s J a b * GW s f b x_1 / (1 + oq s x x_1 ^ 2) = YJ s J a b * GY0 s x e f a b
  rw [GY0, if_pos (by omega), mul_sum]; /-> ⊢ … = ∑ i ∈ range gv, YJ s J a b * (GW s e a i * GWw s x f b i) -/ exact sc fun _ _ => by rw [GWw]; /-> x✝ : x✝¹ < gv  ⊢ GW s e a x✝¹ * YJ s J a b * GW s f b x✝¹ / (1 + oq s x x✝¹ ^ 2) = YJ s J a b * (GW s e a x✝¹ * (GW s f b x✝¹ / (1 + oq s x x✝¹ ^ 2))) -/ ring

def jn (k : ℕ) (A : Finset ℕ) (I : ℕ) := A ∪ (range k).filter (I.testBit ·)
lemma pow_bits {N} (F : Finset ℕ → ℝ) : ∀ k ≤ N, ∑ S ∈ (range N).powerset, F S = ∑ A ∈ (Ico k N).powerset, ∑ I ∈ range (2^k), F (jn k A I)
  | 0, _ => by simp [jn]
  | k+1, h => by
    --> ⊢ ∑ S ∈ (range N).powerset, F S = ∑ A ∈ (Ico (k + 1) N).powerset, ∑ I ∈ range (2 ^ (k + 1)), F (jn (k + 1) A I)
    rw [pow_bits F k (by omega), show Ico k N = insert k (Ico (k+1) N) by ext; simp; omega, sum_powerset_insert (by simp), ← sum_add_distrib]
    --> ⊢ ∑ x ∈ (Ico (k + 1) N).powerset, (∑ I ∈ range (2 ^ k), F (jn k x I) + ∑ I ∈ range (2 ^ k), F (jn k (insert k x) I)) = …
    refine sum_congr rfl fun A _ => ?_
    --> A : Finset ℕ;  x✝ : A ∈ (Ico (k + 1) N).powerset
    --> ⊢ ∑ I ∈ range (2 ^ k), F (jn k A I) + ∑ I ∈ range (2 ^ k), F (jn k (insert k A) I) = …
    rw [pow_succ, mul_two, sum_range_add]
    --> ⊢ … = ∑ x ∈ range (2 ^ k), F (jn (k + 1) A x) + ∑ x ∈ range (2 ^ k), F (jn (k + 1) A (2 ^ k + x))
    congr 1 <;> refine sc fun I hI => congrArg F ?_ <;> have := Nat.testBit_lt_two_pow hI <;> ext p <;> simp only [jn, mem_union, mem_filter, mem_range, mem_insert]
    --> I : ℕ;  hI : I < 2 ^ k;  this : I.testBit k = false;  p : ℕ
    --> ⊢ p ∈ A ∨ p < k ∧ I.testBit p = true ↔ p ∈ A ∨ p < k + 1 ∧ I.testBit p = true
    · by_cases e : p = k
      --> e : p = k
      · simp [e, this]
      --> e : ¬p = k
      · rw [show p < k+1 ↔ p < k by omega]
    --> I : ℕ;  hI : I < 2 ^ k;  this : I.testBit k = false;  p : ℕ
    --> ⊢ (p = k ∨ p ∈ A) ∨ p < k ∧ I.testBit p = true ↔ p ∈ A ∨ p < k + 1 ∧ (2 ^ k + I).testBit p = true
    · rcases lt_trichotomy p k with e | e | e
      --> e : p < k
      · simp [Nat.testBit_two_pow_add_gt e, e, e.ne, e.le]
      --> e : p = k
      · simp [e, Nat.testBit_two_pow_add_eq, this]
      --> e : k < p
      · simp [e.ne', e.not_gt, e.not_ge]
lemma bt_le (p K) : bt p K ≤ 1 := by unfold bt; /-> ⊢ K / 2 ^ p % 2 ≤ 1 -/ omega
lemma jn_eq (A K) : jn 8 A K = A ∪ (range 8).filter (bt · K = 1) := by simp [jn, bt, Nat.testBit_eq_decide_div_mod_eq]; /-> ⊢ A ∪ {x ∈ range 8 | K / 2 ^ x % 2 = 1} = A ∪ {x ∈ range 8 | K / 2 ^ x % 2 = 1} -/ congr
lemma grd {n} {A : ℕ → ℕ → ℝ} {x y : ℕ → ℝ} {p q : ℕ} (hp : p = 0 → ∀ i < n, x i = 0) (hq : q = 0 → ∀ i < n, y i = 0) :
    (if p = 0 ∨ q = 0 then 0 else ∑ i ∈ range n, if x i = 0 then 0 else x i * ∑ j ∈ range n, y j * A i j) = bf n n A x y := by
  split_ifs with h
  --> h : p = 0 ∨ q = 0  ⊢ 0 = bf n n A x y
  · exact (sz fun i hi => sz fun j hj => by rcases h with h | h; exacts [by simp [hp h i hi], by simp [hq h j hj]]).symm
  --> h : ¬(p = 0 ∨ q = 0)
  --> ⊢ (∑ i ∈ range n, if x i = 0 then 0 else x i * ∑ j ∈ range n, y j * A i j) = bf n n A x y
  · rw [bf_row]; /-> ⊢ … = ∑ i ∈ range n, x i * ∑ j ∈ range n, y j * A i j -/ exact sc fun i _ => by split_ifs with h <;> simp [h]

section
variable {A : Finset ℕ} (hA : ∀ p ∈ A, 8 ≤ p)
include hA
lemma jn_dj (K) : Disjoint A ((range 8).filter (bt · K = 1)) := disjoint_left.2 fun p h g => by have := hA p h; simp at g; /-> this : 8 ≤ p;  g : p < 8 ∧ bt p K = 1  ⊢ False -/ omega
lemma mem_jn {p K} (h : p < 8) : p ∈ jn 8 A K ↔ bt p K = 1 := by
  have : p ∉ A := fun g => by have := hA p g; /-> g : p ∈ A;  this : 8 ≤ p  ⊢ False -/ omega
  simp [jn_eq, this, h]
lemma sum_jn (K) (f : ℕ → ℕ) : ∑ p ∈ jn 8 A K, f p = ∑ p ∈ A, f p + ∑ p ∈ range 8, bt p K * f p := by
  rw [jn_eq, sum_union (jn_dj hA K), sum_filter]; congr 1; refine sc fun p _ => ?_
  --> p : ℕ;  x✝ : p < 8  ⊢ (if bt p K = 1 then f p else 0) = bt p K * f p
  have := bt_le p K; /-> this : bt p K ≤ 1 -/ interval_cases bt p K <;> simp
lemma ph_eq {p K} (h : p < 8) : phase p (jn 8 A K) = ph p K := by
  rw [CI.phase, jn_eq, prod_union (jn_dj hA K), prod_filter, prod_eq_one fun q g => if_neg (by have := hA q g; omega), one_mul]; /-> ⊢ (∏ a ∈ range 8, if bt a K = 1 then if a < p then -1 else 1 else 1) = ph p K -/ rfl
lemma pS_jn (K) : pS (jn 8 A K) = pat K := sc fun j hj => by
  --> ⊢ nj (jn 8 A K) j * 3 ^ j = (bt (2 * j) K + bt (2 * j + 1) K) * 3 ^ j
  have this (p) : (if bt p K = 1 then 1 else 0) = bt p K := by have := bt_le p K; split_ifs <;> omega
  simp only [nj, mem_jn hA (show 2*j < 8 by omega), mem_jn hA (show 2*j+1 < 8 by omega), this]
lemma vc_jn (K) : vc (jn 8 A K) = #A := by
  rw [vc, sum_jn hA, sz fun p h => by simp [h.not_ge], sum_congr rfl fun p h => if_pos (hA p h)]; /-> ⊢ ∑ p ∈ A, 1 + 0 = #A -/ simp
lemma wS_jn (K) : wS s (jn 8 A K) = wS s A := by
  rw [wS, wc, jn_eq, sum_union (jn_dj hA K), sum_filter, sz fun p h => by simp [h.not_ge], add_zero]; /-> ⊢ (∑ x ∈ A, if 8 ≤ x then oq s 1 (x / 2 - 4) ^ 2 else 0) = wS s A -/ rfl
variable (L : Low.Facts)
include L
lemma ac_eq {p K} (h : p < 8) (k : K < 256) (v : Vec) : ann p v (jn 8 A K) = ac 0 p K * v (jn 8 A (fl p K)) ∧ cre p v (jn 8 A K) = ac 1 p K * v (jn 8 A (fl p K)) := by
  have F := (L.2.2.1 p h K k).2
  --> F : ∀ q < 8, bt q (fl p K) = if q = p then 1 - bt q K else bt q K
  have e : jn 8 A (fl p K) = if bt p K = 1 then (jn 8 A K).erase p else insert p (jn 8 A K) := by
    have := bt_le p K
    --> this : bt p K ≤ 1
    ext q; have := F q; have := hA q
    --> q : ℕ;  this✝ : q < 8 → bt q (fl p K) = if q = p then 1 - bt q K else bt q K;  this : q ∈ A → 8 ≤ q
    --> ⊢ q ∈ jn 8 A (fl p K) ↔ q ∈ if bt p K = 1 then (jn 8 A K).erase p else insert p (jn 8 A K)
    split_ifs <;> simp only [jn_eq, mem_union, mem_filter, mem_range, mem_insert, mem_erase] <;> clear F hA <;> grind
  simp only [ann_apply, cre_apply, mem_jn hA h, ph_eq hA h, e, ac]
  --> ⊢ (if bt p K = 1 then 0 else ph p K * v (insert p (jn 8 A K))) = (if bt p K = 0 then ph p K else 0) * v (if bt p K = 1 then (jn 8 A K).erase p else insert p (jn 8 A K)) ∧ (if bt p K = 1 then ph p K * v ((jn 8 A K).erase p) else 0) = (if bt p K = 1 then ph p K else 0) * v (if bt p K = 1 then (jn 8 A K).erase p else insert p (jn 8 A K))
  have := bt_le p K; clear e F; interval_cases bt p K <;> simp
lemma X1_eq {p K} (h : p < 8) (k : K < 256) : ann p u (jn 8 A K) = ∑ I ∈ range 256, u (jn 8 A I) * X1 p K I := by
  simp only [(ac_eq hA L h k u).1, X1, mul_ite, mul_zero, sum_ite_eq, mem_range, (L.2.2.1 p h K k).1, if_true]; /-> ⊢ ac 0 p K * u (jn 8 A (fl p K)) = u (jn 8 A (fl p K)) * ac 0 p K -/ ring
lemma X2_eq {q p K} (g : q < 8) (h : p < 8) (k : K < 256) : ann q (ann p u) (jn 8 A K) = ∑ I ∈ range 256, u (jn 8 A I) * X2 q p K I := by
  rw [(ac_eq hA L g k _).1, X1_eq hA L h (L.2.2.1 q g K k).1, mul_sum]; /-> ⊢ ∑ i ∈ range 256, ac 0 q K * (u (jn 8 A i) * X1 p (fl q K) i) = ∑ I ∈ range 256, u (jn 8 A I) * X2 q p K I -/ exact sc fun _ _ => mul_left_comm ..
lemma X3_eq {r q p K} (f : r < 8) (g : q < 8) (h : p < 8) (k : K < 256) : cre r (ann q (ann p u)) (jn 8 A K) = ∑ I ∈ range 256, u (jn 8 A I) * X3 r q p K I := by
  rw [(ac_eq hA L f k _).2, X2_eq hA L g h (L.2.2.1 r f K k).1, mul_sum]; /-> ⊢ ∑ i ∈ range 256, ac 1 r K * (u (jn 8 A i) * X2 q p (fl r K) i) = ∑ I ∈ range 256, u (jn 8 A I) * X3 r q p K I -/ exact sc fun _ _ => mul_left_comm ..
lemma HH_eq (ω) : bf 256 256 (HH s #A ω) (fun I => u (jn 8 A I)) (fun I => u (jn 8 A I)) = ∑ K ∈ range 256, loc s u (jn 8 A K) ω := by
  unfold HH; rw [bf_add, bf_diag, bf_sum, ← sum_add_distrib]; refine sc fun K k => ?_
  --> K : ℕ;  k : K < 256
  --> ⊢ ((VNN - ↑(#A) * De s (pat K) - EL s + ω * ga s (pat K)) * u (jn 8 A K) ^ 2 + bf 256 256 (fun I L => ∑ t ∈ range 2, HA s t K I L + ∑ g ∈ range 2, ∑ t ∈ range 2, HB s (#A) ω g t K I L) (fun I => u (jn 8 A I)) fun I => u (jn 8 A I)) = loc s u (jn 8 A K) ω
  rw [loc, pS_jn hA, vc_jn hA, bf_add, bf_sum, bf_sum]
  refine congrArg₂ (·+·) (by ring) (congrArg₂ (·+·) (sc fun τ _ => ?_) (sc fun σ _ => (bf_sum ..).trans (sc fun τ _ => ?_)))
  --> τ : ℕ;  x✝ : τ < 2
  --> ⊢ (bf 256 256 (HA s τ K) (fun I => u (jn 8 A I)) fun I => u (jn 8 A I)) = bf 68 68 (CJ s (pat K)) (x3 u τ (jn 8 A K)) (x3 u τ (jn 8 A K))
  · have (e) (_ : e < 68) : lc 256 (fun I => u (jn 8 A I)) (XA τ K) e = x3 u τ (jn 8 A K) e := by
      simp only [lc_ap, XA, x3]; split_ifs
      --> h✝ : e < 64
      --> ⊢ ∑ x ∈ range 256, u (jn 8 A x) * ∑ g ∈ range 2, X3 (2 * (e / 16) + g) (2 * (e / 4 % 4) + g) (2 * (e % 4) + τ) K x = x4 u τ (jn 8 A K) (e / 16) (e / 4 % 4) (e % 4)
      · simp only [mul_sum]; rw [sum_comm]; /-> ⊢ ∑ y ∈ range 2, ∑ x ∈ range 256, u (jn 8 A x) * X3 (2 * (e / 16) + y) (2 * (e / 4 % 4) + y) (2 * (e % 4) + τ) K x = … -/ exact sc fun σ _ => (X3_eq hA L (by omega) (by omega) (by omega) k).symm
      --> h✝ : ¬e < 64  ⊢ ∑ x ∈ range 256, u (jn 8 A x) * X1 (2 * (e % 4) + τ) K x = x1 u τ (jn 8 A K) (e % 4)
      · exact (X1_eq hA L (by omega) k).symm
    rw [← bf_cv this this, ← bf_cmp]
    --> ⊢ … = bf 256 256 (fun e f => bf 68 68 (CJ s (pat K)) (XA τ K e) (XA τ K f)) (fun I => u (jn 8 A I)) fun I => u (jn 8 A I)
    exact bf_cm fun I _ I' _ => grd (by simp [nzA]) (by simp [nzA])
  --> σ : ℕ;  x✝¹ : σ < 2;  τ : ℕ;  x✝ : τ < 2
  --> ⊢ (bf 256 256 (HB s (#A) ω σ τ K) (fun I => u (jn 8 A I)) fun I => u (jn 8 A I)) = bf 16 16 (VJ s (#A) ω (pat K)) (cv (x2 u σ τ (jn 8 A K))) (cv (x2 u σ τ (jn 8 A K)))
  · have (e) (_ : e < 16) : lc 256 (fun I => u (jn 8 A I)) (XB σ τ K) e = cv (x2 u σ τ (jn 8 A K)) e := by
      simp only [lc_ap, XB]; /-> ⊢ ∑ p ∈ range 256, u (jn 8 A p) * X2 (2 * (e % 4) + τ) (2 * (e / 4) + σ) K p = cv (x2 u σ τ (jn 8 A K)) e -/ exact (X2_eq hA L (by omega) (by omega) k).symm
    rw [← bf_cv this this, ← bf_cmp]
    --> ⊢ … = bf 256 256 (fun e f => bf 16 16 (VJ s (#A) ω (pat K)) (XB σ τ K e) (XB σ τ K f)) (fun I => u (jn 8 A I)) fun I => u (jn 8 A I)
    exact bf_cm fun I _ I' _ => grd (by simp [nzB]) (by simp [nzB])
lemma loc_pos {ω : ℝ} (w : 0 ≤ ω) (hs : s < 2) (h : Sec u (4+s) (3-s)) : 0 ≤ ∑ K ∈ range 256, loc s u (jn 8 A K) ω := by
  have e (S) : loc s u S ω = loc s u S 0 + ω * (loc s u S 1 - loc s u S 0) := by
    unfold loc VJ; simp only [bf_sub, bf_div, bf_add, bf_mul, sm2]; ring
  rw [sc fun K _ => e _, sum_add_distrib, ← mul_sum, sum_sub_distrib, ← HH_eq hA L, ← HH_eq hA L]
  --> ⊢ 0 ≤ (bf 256 256 (HH s (#A) 0) (fun I => u (jn 8 A I)) fun I => u (jn 8 A I)) + ω * ((bf 256 256 (HH s (#A) 1) (fun I => u (jn 8 A I)) fun I => u (jn 8 A I)) - bf 256 256 (HH s (#A) 0) (fun I => u (jn 8 A I)) fun I => u (jn 8 A I))
  have o (I) (w : u (jn 8 A I) ≠ 0) : okk s #A I = 1 ∧ #A < 8 := by
    obtain ⟨a, b⟩ := h _ w
    --> a : ∑ p ∈ jn 8 A I, (1 - p % 2) = 4 + s;  b : ∑ p ∈ jn 8 A I, p % 2 = 3 - s
    have c : ∑ p ∈ jn 8 A I, 1 = 4+s+(3-s) := by rw [← a, ← b, ← sum_add_distrib]; /-> ⊢ ∑ p ∈ jn 8 A I, 1 = ∑ x ∈ jn 8 A I, (1 - x % 2 + x % 2) -/ exact sum_congr rfl fun _ _ => by omega
    rw [sum_jn hA] at b c; simp only [mul_one, ← card_eq_sum_ones] at c
    --> b : ∑ p ∈ A, p % 2 + ∑ p ∈ range 8, bt p I * (p % 2) = 3 - s
    --> c : #A + ∑ x ∈ range 8, bt x I = 4 + s + (3 - s)
    exact ⟨if_pos (by omega), by omega⟩
  by_cases k : #A < 8
  --> k : #A < 8
  · have e (z : ℕ) : bf 256 256 (HK s #A z) (fun I => u (jn 8 A I)) (fun I => u (jn 8 A I)) = bf 256 256 (HH s #A z) (fun I => u (jn 8 A I)) (fun I => u (jn 8 A I)) := by
      refine sc fun I _ => sc fun I' _ => ?_
      --> I : ℕ;  x✝¹ : I < 256;  I' : ℕ;  x✝ : I' < 256
      --> ⊢ (fun I => u (jn 8 A I)) I * HK s (#A) z I I' * (fun I => u (jn 8 A I)) I' = (fun I => u (jn 8 A I)) I * HH s (#A) (↑z) I I' * (fun I => u (jn 8 A I)) I'
      by_cases a : u (jn 8 A I) = 0; /-> a : u (jn 8 A I) = 0 -/ · simp only [a, zero_mul]
      --> a : ¬u (jn 8 A I) = 0
      by_cases b : u (jn 8 A I') = 0; /-> b : u (jn 8 A I') = 0 -/ · simp only [b, mul_zero]
      --> b : ¬u (jn 8 A I') = 0
      simp only [HK, (o _ a).1, (o _ b).1, and_self, if_true]
    have a := psd_bf (L.2.2.2.1 s hs _ k).1 fun I => u (jn 8 A I)
    --> a : 0 ≤ bf 256 256 (fun I L => HK s (#A) 0 I L) (fun I => u (jn 8 A I)) fun I => u (jn 8 A I)
    have b := psd_bf (L.2.2.2.1 s hs _ k).2 fun I => u (jn 8 A I)
    --> b : 0 ≤ bf 256 256 (fun I L => HK s (#A) 1 I L - HK s (#A) 0 I L) (fun I => u (jn 8 A I)) fun I => u (jn 8 A I)
    rw [e, Nat.cast_zero] at a; rw [bf_sub, e, e, Nat.cast_zero, Nat.cast_one] at b
    --> a : 0 ≤ bf 256 256 (HH s (#A) 0) (fun I => u (jn 8 A I)) fun I => u (jn 8 A I)
    --> b : 0 ≤ (bf 256 256 (HH s (#A) 1) (fun I => u (jn 8 A I)) fun I => u (jn 8 A I)) - bf 256 256 (HH s (#A) 0) (fun I => u (jn 8 A I)) fun I => u (jn 8 A I)
    exact add_nonneg a (mul_nonneg w b)
  --> k : ¬#A < 8
  · have z : ∀ i : ℕ, u (jn 8 A i) = 0 := fun i => not_not.1 fun a => k (o i a).2
    simp only [bf, z, mul_zero, sum_const_zero, sub_zero, add_zero, le_rfl]
end

variable (H : Bas.Facts) (hs : s < 2) (L : Low.Facts)
include H hs L
lemma SM_pos (hJ : J < 81) (h : ∀ l < 4, X (64+l) = x l) (y) : 0 ≤ bf (nM s) (nM s) (AJ s J) x x + bf (nv s) (nv s) (WJ s J) (sh4 x) (sh4 x) + bf (nv s) 64 (LJ s) (sh4 x) X +
    bf gv gv DJ (sh4 x) y + bf gv gv (YJ s J) y y - bf 68 68 (CJ s J) X X := by
  have := H.1 s hs
  --> this : na s ≤ Mg ∧ 4 ≤ Mg ∧ Mg ≤ nM s ∧ nM s ≤ nn s
  have e1 : nv s = nM s - 4 := rfl
  have e2 : gv = Mg - 4 := rfl
  obtain ⟨z, a, b, c⟩ : ∃ z : ℕ → ℝ, (∀ i < 68, z i = X i) ∧ (∀ i < nM s, z (64+i) = x i) ∧ ∀ i < gv, z (64+nM s+i) = y i := by
    refine ⟨fun i => if i < 64 then X i else if i < 64+nM s then x (i-64) else y (i-(64+nM s)), fun i _ => ?_, fun i hi => by simp [hi], fun i _ => ?_⟩ <;> dsimp only
    --> i : ℕ;  x✝ : i < 68
    --> ⊢ (if i < 64 then X i else if i < 64 + nM s then x (i - 64) else y (i - (64 + nM s))) = X i
    · split_ifs; rfl; rw [← h _ (by omega)]; congr 1; omega; /-> h✝¹ : ¬i < 64;  h✝ : ¬i < 64 + nM s  ⊢ y (i - (64 + nM s)) = X i -/ omega
    --> i : ℕ;  x✝ : i < gv
    --> ⊢ (if 64 + nM s + i < 64 then X (64 + nM s + i) else if 64 + nM s + i < 64 + nM s then x (64 + nM s + i - 64) else y (64 + nM s + i - (64 + nM s))) = y i
    · rw [if_neg (by omega), if_neg (by omega), Nat.add_sub_cancel_left]
  have d (i) (hi : i < nv s) : z (68+i) = sh4 x i := by rw [sh4, ← b _ (by omega)]; congr 1; /-> ⊢ 68 + i = 64 + (4 + i) -/ omega
  have p := psd_bf (L.2.1 J hJ s hs) z
  --> p : 0 ≤ bf (64 + nM s + gv) (64 + nM s + gv) (fun i j => SM s J i j) z z
  unfold SM at p
  rwa [bf_sub, bf_add, bf_add, bf_add, bf_add, bf_win (AJ s J) b b (by omega), bf_win (WJ s J) d d (by omega), bf_win (YJ s J) c c (by omega),
    bf_win DJ (k := gv) (fun i _ => d i (by omega)) c (by omega), bf_win (LJ s) (p := 0) (l := 64) (y := X) d (fun i _ => by rw [zero_add, a i (by omega)]) (by omega),
    bf_cut (by omega) (by omega), bf_cv a a] at p
variable (O : One.Facts) (E : Ext s m η)
include O E
lemma Rm_om (hJ : J < 81) (h : ∀ l < 4, X (64+l) = x l) : Om m η (kJ s J) (YJ s J) x (Rm s m η J X x) := by
  intro y
  --> y : ℕ → ℝ
  --> ⊢ kJ s J * (kin (lc m (sh4 x) (sh4 η))) (lc m (sh4 x) (sh4 η)) ≤ Rm s m η J X x + 2 * ∑ a ∈ range gv, x (4 + a) * y a + bf gv gv (YJ s J) y y
  have z := H.1 s hs
  --> z : na s ≤ Mg ∧ 4 ≤ Mg ∧ Mg ≤ nM s ∧ nM s ≤ nn s
  have le := E.le
  --> le : nM s ≤ 4 + m
  obtain ⟨t0, t1, -, t3⟩ := L.1 s hs J hJ
  --> t0 : 0 ≤ th s J;  t1 : th s J ≤ 1;  t3 : 0 ≤ De s J - EJ s J - (∑ j ∈ range 4, ↑(dig J j)) * dl 0
  have p := SM_pos H hs L hJ h y
  --> p : 0 ≤ bf (nM s) (nM s) (AJ s J) x x + bf (nv s) (nv s) (WJ s J) (sh4 x) (sh4 x) + bf (nv s) 64 (LJ s) (sh4 x) X + bf gv gv DJ (sh4 x) y + bf gv gv (YJ s J) y y - bf 68 68 (CJ s J) X X
  have tl : 0 ≤ tail s m x := sub_nonneg.2 (sum_le_sum_of_subset_of_nonneg (range_mono le) fun _ _ _ => sq_nonneg _)
  have c (i) (hi : i < nM s) : co (et s) (lc (4+m) x η) i = x i := by rw [co_eq, ← E.eq i hi, E.o.coef (by omega)]
  have o (t) (ht : t < 2) := one_body H hs O ht (lc (4+m) x η)
  --> o : ∀ t < 2, bf (nM s) (nM s) (AA s t) ((co (et s)) (lc (4 + m) x η)) ((co (et s)) (lc (4 + m) x η)) - (1 - ka s t) * oc s t * (ip (lc (4 + m) x η)) (lc (4 + m) x η) + ka s t * (kin (lc (4 + m) x η - lc 4 ((co (et s)) (lc (4 + m) x η)) (et s))) (lc (4 + m) x η - lc 4 ((co (et s)) (lc (4 + m) x η)) (et s)) ≤ (hh (lc (4 + m) x η)) (lc (4 + m) x η)
  have e : lc (4+m) x η - lc 4 (co (et s) (lc (4+m) x η)) (et s) = lc m (sh4 x) (sh4 η) := by
    rw [lc_cg (n := 4) (fun i hi => c i (by omega)) (fun i hi => (E.eq i (by omega)).symm)]; /-> ⊢ lc (4 + m) x η - lc 4 x η = lc m (sh4 x) (sh4 η) -/ simp only [lc, sum_range_add _ 4 m, sh4, add_sub_cancel_left]
  simp only [e, bf_cv c c, E.o.dot, ← sq] at o
  --> o : ∀ t < 2, bf (nM s) (nM s) (AA s t) x x - (1 - ka s t) * oc s t * ∑ x_1 ∈ range (4 + m), x x_1 ^ 2 + ka s t * (kin (lc m (sh4 x) (sh4 η))) (lc m (sh4 x) (sh4 η)) ≤ …
  have a : bf (nv s) 64 (LJ s) (sh4 x) X = 2 * ∑ j ∈ range 4, bf (nv s) 16 (LM s j) (sh4 x) (fun e => X (j*16+e)) := by
    unfold LJ; rw [bf_mul]; congr 1; simp only [bf]; rw [sum_comm (s := range 4)]
    --> ⊢ ∑ x_1 ∈ range (nv s), ∑ x_2 ∈ range 64, sh4 x x_1 * LM s (x_2 / 16) x_1 (x_2 % 16) * X x_2 = ∑ y ∈ range (nv s), ∑ x_1 ∈ range 4, ∑ x_2 ∈ range 16, sh4 x y * LM s x_1 y x_2 * X (x_1 * 16 + x_2)
    exact sc fun a _ => (sprod _ 4 16).trans (sc fun j _ => sc fun e he => by rw [dv he, md he])
  have b : bf gv gv DJ (sh4 x) y = 2 * ∑ a ∈ range gv, x (4+a) * y a := by
    rw [mul_sum]; /-> ⊢ bf gv gv DJ (sh4 x) y = ∑ i ∈ range gv, 2 * (x (4 + i) * y i) -/ exact sc fun a ha => by simp [DJ, ha, sh4]; /-> a : ℕ;  ha : a < gv  ⊢ x (4 + a) * 2 * y a = 2 * (x (4 + a) * y a) -/ ring
  have v : ∑ a ∈ range m, (De s J - ga s J * oq s 1 a^2) * x (4+a)^2 = ∑ a ∈ range (nv s), (De s J - ga s J * oq s 1 a^2) * sh4 x a^2 + De s J * tail s m x := by
    have v : nM s = 4 + nv s := by unfold nv; omega
    obtain ⟨k, rfl⟩ : ∃ k, m = nv s + k := ⟨m - nv s, by omega⟩
    --> ⊢ ∑ a ∈ range (nv s + k), … = … + De s J * tail s (nv s + k) x
    rw [tail, ← add_assoc, ← v, sum_range_add, sum_range_add, add_sub_cancel_left, mul_sum]; congr 1
    --> ⊢ ∑ x_1 ∈ range k, (De s J - ga s J * oq s 1 (nv s + x_1) ^ 2) * x (4 + (nv s + x_1)) ^ 2 = ∑ i ∈ range k, De s J * x (nM s + i) ^ 2
    exact sc fun a _ => by rw [oq, if_neg (by unfold gv; omega), v, add_assoc]; /-> a : ℕ;  x✝ : a < k  ⊢ (De s J - ga s J * (↑1 * 0) ^ 2) * x (4 + (nv s + a)) ^ 2 = De s J * x (4 + (nv s + a)) ^ 2 -/ ring
  rw [a, b] at p; unfold AJ WJ at p
  --> p : 0 ≤ (bf (nM s) (nM s) (fun i j => (1 - th s J) * AA s 0 i j + th s J * AA s 1 i j - if i = j then EJ s J else 0) x x + bf (nv s) (nv s) (fun a b => ∑ j ∈ range 4, ↑(dig J j) * BB s j a b + if a = b then De s J - ga s J * oq s 1 a ^ 2 else 0) (sh4 x) (sh4 x) + 2 * ∑ j ∈ range 4, bf (nv s) 16 (LM s j) (sh4 x) fun e => X (j * 16 + e)) + 2 * ∑ a ∈ range gv, x (4 + a) * y a + bf gv gv (YJ s J) y y - bf 68 68 (CJ s J) X X
  simp only [bf_sub, bf_add, bf_mul, bf_sum, bf_diag, ← mul_sum] at p
  --> p : 0 ≤ ((1 - th s J) * bf (nM s) (nM s) (AA s 0) x x + th s J * bf (nM s) (nM s) (AA s 1) x x - EJ s J * ∑ i ∈ range (nM s), x i ^ 2 + (∑ x_1 ∈ range 4, ↑(dig J x_1) * bf (nv s) (nv s) (BB s x_1) (sh4 x) (sh4 x) + ∑ i ∈ range (nv s), (De s J - ga s J * oq s 1 i ^ 2) * sh4 x i ^ 2) + …) + 2 * ∑ a ∈ range gv, x (4 + a) * y a + bf gv gv (YJ s J) y y - bf 68 68 (CJ s J) X X
  have w := mul_nonneg t3 tl
  --> w : 0 ≤ (De s J - EJ s J - (∑ j ∈ range 4, ↑(dig J j)) * dl 0) * tail s m x
  have o0 := mul_le_mul_of_nonneg_left (o 0 (by omega)) (sub_nonneg.2 t1)
  --> o0 : (1 - th s J) * (bf (nM s) (nM s) (AA s 0) x x - (1 - ka s 0) * oc s 0 * ∑ x_1 ∈ range (4 + m), x x_1 ^ 2 + ka s 0 * (kin (lc m (sh4 x) (sh4 η))) (lc m (sh4 x) (sh4 η))) ≤ (1 - th s J) * (hh (lc (4 + m) x η)) (lc (4 + m) x η)
  have o1 := mul_le_mul_of_nonneg_left (o 1 (by omega)) t0
  --> o1 : th s J * (bf (nM s) (nM s) (AA s 1) x x - (1 - ka s 1) * oc s 1 * ∑ x_1 ∈ range (4 + m), x x_1 ^ 2 + ka s 1 * (kin (lc m (sh4 x) (sh4 η))) (lc m (sh4 x) (sh4 η))) ≤ th s J * (hh (lc (4 + m) x η)) (lc (4 + m) x η)
  simp only [Rm, v, sm4, Oj, tail, EJ, kJ] at p w ⊢
  --> w : 0 ≤ (De s J - ((1 - th s J) * (1 - ka s 0) * oc s 0 + th s J * (1 - ka s 1) * oc s 1) - (↑(dig J 0) + ↑(dig J 1) + ↑(dig J 2) + ↑(dig J 3)) * dl 0) * (∑ a ∈ range (4 + m), x a ^ 2 - ∑ a ∈ range (nM s), x a ^ 2)
  --> ⊢ (long)
  linear_combination p + w + o0 + o1
omit H hs L O E in
lemma x3_top (τ S) : ∀ l < 4, x3 u τ S (64+l) = x1 u τ S l := fun l hl => by rw [x3, if_neg (by omega)]; congr 1; /-> ⊢ (64 + l) % 4 = l -/ omega
lemma vv_sum (σ) : ∑ τ ∈ range 2, ∑ S ∈ PW' m, (bf 16 16 (VJ s (vc S) (wS s S) (pS S)) (cv (x2 u σ τ S)) (cv (x2 u σ τ S)) - bf 16 16 (Vo s) (cv (x2 u σ τ S)) (cv (x2 u σ τ S)) - vvv s m η (x2 u σ τ S)) ≤
    ∑ S ∈ PW' m, Rm s m η (pS S) (x3 u σ S) (x1 u σ S) := by
  obtain ⟨R, hR⟩ : ∃ R : Finset ℕ → ℝ, ∀ S, Rm s m η (pS S) (x3 u σ S) (x1 u σ S) = R S := ⟨_, fun _ => rfl⟩
  have k (S) := (L.1 s hs _ (pS_eq S).1).2.2.1
  --> k : ∀ (S : Finset ℕ), 0 < kJ s (pS S)
  obtain ⟨W, hW⟩ : ∃ W : Finset ℕ → ℝ, ∀ S, vc S + (tJ s (pS S) : ℝ)^2 * wS s S = W S := ⟨_, fun _ => rfl⟩
  have w (S) (c : ℝ) : wc S (fun b => (1 + oq s (tJ s (pS S)) b^2) * c) = W S * c := by
    rw [wc_af (s := s) c ((tJ s (pS S) : ℝ)^2 * c) fun b => by unfold oq; push_cast; ring, ← hW]; /-> ⊢ ↑(vc S) * c + ↑(tJ s (pS S)) ^ 2 * c * wS s S = (↑(vc S) + ↑(tJ s (pS S)) ^ 2 * wS s S) * c -/ ring
  refine le_trans ?_ ((shf (m := m) fun b S => (1 + oq s (tJ s (pS S)) b^2) * (R S / W S)).trans_le (sum_le_sum fun S _ => ?_))
  --> ⊢ … ≤ ∑ τ ∈ range 2, ∑ S ∈ PW' m, ∑ b ∈ range m, if 2 * (4 + b) + τ ∈ S then 0 else (1 + oq s (tJ s (pS (insert (2 * (4 + b) + τ) S))) b ^ 2) * (R (insert (2 * (4 + b) + τ) S) / W (insert (2 * (4 + b) + τ) S))
  · refine sle fun τ _ => sum_le_sum fun S _ => ?_
    --> τ : ℕ;  x✝¹ : τ < 2;  S : Finset ℕ;  x✝ : S ∈ PW' m  ⊢ … - vvv s m η (x2 u σ τ S) ≤ …
    have := vv_low H hs E (W := W S) (Y := YJ s (pS S)) (ψ := x2 u σ τ S) (R := fun b => if 2*(4+b)+τ ∈ S then 0 else R (insert (2*(4+b)+τ) S)) (k S) (tJ s (pS S)) (by have := wS_nn (s := s) S; rw [← hW]; positivity) fun b _ => by
      --> b : ℕ;  x✝ : b < m
      --> ⊢ Om m η (kJ s (pS S)) (YJ s (pS S)) (fun a => x2 u σ τ S a (4 + b)) (if 2 * (4 + b) + τ ∈ S then 0 else R (insert (2 * (4 + b) + τ) S))
      have o (c : ℝ) := Rm_om (X := fun i => c * x3 u σ (insert (2*(4+b)+τ) S) i) (x := fun i => c * x1 u σ (insert (2*(4+b)+τ) S) i) H hs L O E (pS_eq S).1 fun l hl => congrArg _ (x3_top _ _ l hl)
      --> o : ∀ (c : ℝ), Om m η (kJ s (pS S)) (YJ s (pS S)) (fun i => c * x1 u σ (insert (2 * (4 + b) + τ) S) i) (Rm s m η (pS S) (fun i => c * x3 u σ (insert (2 * (4 + b) + τ) S) i) fun i => c * x1 u σ (insert (2 * (4 + b) + τ) S) i)
      simp only [x2, ann_apply (p := 2*(4+b)+τ), ← hR, pS_ins]; split_ifs
      --> h✝ : 2 * (4 + b) + τ ∈ S  ⊢ Om m η (kJ s (pS S)) (YJ s (pS S)) (fun a => 0) 0
      · have := o 0; rw [Rm_sm (.inl rfl)] at this; /-> this : Om m η (kJ s (pS S)) (YJ s (pS S)) (fun i => 0 * x1 u σ (insert (2 * (4 + b) + τ) S) i) (0 * 0 * Rm s m η (pS S) (x3 u σ (insert (2 * (4 + b) + τ) S)) (x1 u σ (insert (2 * (4 + b) + τ) S))) -/ simpa only [zero_mul] using this
      --> h✝ : 2 * (4 + b) + τ ∉ S
      --> ⊢ Om m η (kJ s (pS S)) (YJ s (pS S)) (fun a => phase (2 * (4 + b) + τ) S * (ann (2 * a + σ)) u (insert (2 * (4 + b) + τ) S)) (Rm s m η (pS S) (x3 u σ (insert (2 * (4 + b) + τ) S)) (x1 u σ (insert (2 * (4 + b) + τ) S)))
      · have := o (phase (2*(4+b)+τ) S)
        --> this : Om m η (kJ s (pS S)) (YJ s (pS S)) (fun i => phase (2 * (4 + b) + τ) S * x1 u σ (insert (2 * (4 + b) + τ) S) i) (Rm s m η (pS S) (fun i => phase (2 * (4 + b) + τ) S * x3 u σ (insert (2 * (4 + b) + τ) S) i) fun i => phase (2 * (4 + b) + τ) S * x1 u σ (insert (2 * (4 + b) + τ) S) i)
        rwa [Rm_sm (.inr (mul_self_eq_one_iff.1 (phase_mul_self ..))), phase_mul_self, one_mul] at this
    --> this : 0 ≤ vvv s m η (x2 u σ τ S) + ∑ b ∈ range m, (1 + oq s (tJ s (pS S)) b ^ 2) * ((if 2 * (4 + b) + τ ∈ S then 0 else R (insert (2 * (4 + b) + τ) S)) / (1 + oq s (tJ s (pS S)) b ^ 2 + W S)) + (bf 16 16 (CYG s 0 (kJ s (pS S)) (YJ s (pS S))) (cv (x2 u σ τ S)) (cv (x2 u σ τ S)) + W S * bf 16 16 (CYG s (tJ s (pS S)) (kJ s (pS S)) (YJ s (pS S))) (cv (x2 u σ τ S)) (cv (x2 u σ τ S))) / 4
    rw [sc (n := m) (g := fun b => if 2*(4+b)+τ ∈ S then 0 else (1 + oq s (tJ s (pS S)) b^2) * (R (insert (2*(4+b)+τ) S) / W (insert (2*(4+b)+τ) S))) fun b _ => ?_] at this
    --> this : 0 ≤ (vvv s m η (x2 u σ τ S) + ∑ i ∈ range m, if 2 * (4 + i) + τ ∈ S then 0 else (1 + oq s (tJ s (pS S)) i ^ 2) * (R (insert (2 * (4 + i) + τ) S) / W (insert (2 * (4 + i) + τ) S))) + …
    · unfold VJ; rw [bf_sub, bf_div, bf_add, bf_mul, GY_eq le_rfl, GY_eq (Nat.zero_le _), hW]; simp only [pS_ins]; linarith
    --> b : ℕ;  x✝ : b < m
    --> ⊢ (1 + oq s (tJ s (pS S)) b ^ 2) * ((if 2 * (4 + b) + τ ∈ S then 0 else R (insert (2 * (4 + b) + τ) S)) / (1 + oq s (tJ s (pS S)) b ^ 2 + W S)) = if 2 * (4 + b) + τ ∈ S then 0 else (1 + oq s (tJ s (pS S)) b ^ 2) * …
    split_ifs with h; /-> h : 2 * (4 + b) + τ ∈ S  ⊢ (1 + oq s (tJ s (pS S)) b ^ 2) * (0 / (1 + oq s (tJ s (pS S)) b ^ 2 + W S)) = 0 -/ · simp
    --> h : 2 * (4 + b) + τ ∉ S  ⊢ (1 + oq s (tJ s (pS S)) b ^ 2) * (R (insert (2 * (4 + b) + τ) S) / …) = …
    have v (S) := w S 1; simp only [mul_one] at v
    --> v : ∀ (S : Finset ℕ), (wc S fun b => 1 + oq s (tJ s (pS S)) b ^ 2) = W S
    rw [← v (insert _ _), wc, sum_insert h, if_pos (by omega), show (2*(4+b)+τ)/2-4 = b by omega, pS_ins, ← v S]; /-> ⊢ (1 + oq s (tJ s (pS S)) b ^ 2) * (R (insert (2 * (4 + b) + τ) S) / (1 + oq s (tJ s (pS S)) b ^ 2 + wc S fun b => 1 + oq s (tJ s (pS S)) b ^ 2)) = (1 + oq s (tJ s (pS S)) b ^ 2) * (R (insert (2 * (4 + b) + τ) S) / (1 + oq s (tJ s (pS S)) b ^ 2 + ∑ x ∈ S, if 8 ≤ x then 1 + oq s (tJ s (pS S)) (x / 2 - 4) ^ 2 else 0)) -/ rfl
  --> S : Finset ℕ;  x✝ : S ∈ PW' m
  --> ⊢ (wc S fun x => (1 + oq s (tJ s (pS S)) x ^ 2) * (R S / W S)) ≤ Rm s m η (pS S) (x3 u σ S) (x1 u σ S)
  · have := Rm_om H hs L O E (pS_eq S).1 (x3_top (u := u) σ S) 0
    --> this : kJ s (pS S) * (kin (lc m (sh4 (x1 u σ S)) (sh4 η))) (lc m (sh4 (x1 u σ S)) (sh4 η)) ≤ Rm s m η (pS S) (x3 u σ S) (x1 u σ S) + 2 * ∑ a ∈ range gv, x1 u σ S (4 + a) * 0 a + bf gv gv (YJ s (pS S)) 0 0
    simp only [hR, bf, Pi.zero_apply, mul_zero, sum_const_zero, add_zero, w] at this ⊢
    --> this : kJ s (pS S) * (kin (lc m (sh4 (x1 u σ S)) (sh4 η))) (lc m (sh4 (x1 u σ S)) (sh4 η)) ≤ R S
    --> ⊢ W S * (R S / W S) ≤ R S
    by_cases h : W S = 0
    --> h : W S = 0
    · rw [h, zero_mul]; /-> ⊢ 0 ≤ R S -/ exact (mul_nonneg (k S).le (kin_pos _)).trans this
    --> h : ¬W S = 0
    · rw [mul_div_cancel₀ _ h]
variable (T : Two.Facts)
include T
lemma loc_le : ∑ S ∈ PW' m, loc s u S (wS s S) + EL s * dot (2*(4+m)) u u ≤ El (4+m) η VNN hh u u := by
  have h1 (σ τ) := sum_le_sum (s := PW' m) fun S _ => two_body H hs T E (x2 u σ τ S)
  --> h1 : ∀ (σ τ : ℕ), ∑ i ∈ PW' m, (Hf s m η (x2 u σ τ i) + Hf s m η (flip (x2 u σ τ i))) ≤ ∑ i ∈ PW' m, (V2 (pv (4 + m) η (x2 u σ τ i))) (pv (4 + m) η (x2 u σ τ i))
  have f (σ τ S) : flip (x2 u σ τ S) = fun p q => -x2 u τ σ S p q := by ext p q; /-> p q : ℕ  ⊢ flip (x2 u σ τ S) p q = -x2 u τ σ S p q -/ exact congrFun (ann_ann ..) S
  simp only [f, Hf_neg] at h1
  --> h1 : ∀ (σ τ : ℕ), ∑ x ∈ PW' m, (Hf s m η (x2 u σ τ x) + Hf s m η (x2 u τ σ x)) ≤ …
  have h2 (τ) := sc (n := 4) fun j hj => Ov_sum (s := s) (m := m) (u := u) hj τ
  --> h2 : ∀ (τ : ℕ), ∑ i ∈ range 4, ∑ σ ∈ range 2, ∑ S ∈ PW' m, Ov s m i (cv (x2 u σ τ S)) (x2 u σ τ S i) = ∑ i ∈ range 4, ∑ S ∈ PW' m, Oj s m (x3 u τ S) (x1 u τ S) i (dig (pS S) i)
  have h3 := vv_sum (u := u) H hs L O E
  --> h3 : ∀ (σ : ℕ), ∑ τ ∈ range 2, ∑ S ∈ PW' m, (bf 16 16 (VJ s (vc S) (wS s S) (pS S)) (cv (x2 u σ τ S)) (cv (x2 u σ τ S)) - bf 16 16 (Vo s) (cv (x2 u σ τ S)) (cv (x2 u σ τ S)) - vvv s m η (x2 u σ τ S)) ≤ ∑ S ∈ PW' m, Rm s m η (pS S) (x3 u σ S) (x1 u σ S)
  have h4 : ∑ τ ∈ range 2, ∑ S ∈ PW' m, ∑ a ∈ range m, (De s (pS S) - ga s (pS S) * oq s 1 a^2) * x1 u τ S (4+a)^2 = ∑ S ∈ PW' m, (vc S * De s (pS S) - wS s S * ga s (pS S)) * u S^2 := by
    refine Eq.trans ?_ ((shf fun a S => (De s (pS S) - ga s (pS S) * oq s 1 a^2) * u S^2).trans (sum_congr rfl fun S _ => by
      --> S : Finset ℕ;  x✝ : S ∈ PW' m
      --> ⊢ (wc S fun x => (De s (pS S) - ga s (pS S) * oq s 1 x ^ 2) * u S ^ 2) = …
      rw [wc_af (s := s) (De s (pS S) * u S^2) (-ga s (pS S) * u S^2) fun b => by ring]; /-> ⊢ ↑(vc S) * (De s (pS S) * u S ^ 2) + -ga s (pS S) * u S ^ 2 * wS s S = … -/ ring))
    --> ⊢ … = ∑ τ ∈ range 2, ∑ S ∈ PW' m, ∑ b ∈ range m, if 2 * (4 + b) + τ ∈ S then 0 else (De s (pS (insert (2 * (4 + b) + τ) S)) - ga s (pS (insert (2 * (4 + b) + τ) S)) * oq s 1 b ^ 2) * u (insert (2 * (4 + b) + τ) S) ^ 2
    simp only [pS_ins, x1, ann_apply]
    --> ⊢ ∑ x ∈ range 2, ∑ x_1 ∈ PW' m, ∑ x_2 ∈ range m, (De s (pS x_1) - ga s (pS x_1) * oq s 1 x_2 ^ 2) * (if 2 * (4 + x_2) + x ∈ x_1 then 0 else phase (2 * (4 + x_2) + x) x_1 * u (insert (2 * (4 + x_2) + x) x_1)) ^ 2 = ∑ x ∈ range 2, ∑ x_1 ∈ PW' m, ∑ x_2 ∈ range m, if 2 * (4 + x_2) + x ∈ x_1 then 0 else (De s (pS x_1) - ga s (pS x_1) * oq s 1 x_2 ^ 2) * u (insert (2 * (4 + x_2) + x) x_1) ^ 2
    refine sc fun τ _ => sum_congr rfl fun S _ => sc fun b _ => ?_
    --> τ : ℕ;  x✝² : τ < 2;  S : Finset ℕ;  x✝¹ : S ∈ PW' m;  b : ℕ;  x✝ : b < m
    --> ⊢ (De s (pS S) - ga s (pS S) * oq s 1 b ^ 2) * (if 2 * (4 + b) + τ ∈ S then 0 else phase (2 * (4 + b) + τ) S * u (insert (2 * (4 + b) + τ) S)) ^ 2 = if 2 * (4 + b) + τ ∈ S then 0 else (De s (pS S) - ga s (pS S) * oq s 1 b ^ 2) * u (insert (2 * (4 + b) + τ) S) ^ 2
    split_ifs; /-> h✝ : 2 * (4 + b) + τ ∈ S  ⊢ (De s (pS S) - ga s (pS S) * oq s 1 b ^ 2) * 0 ^ 2 = 0 -/ · simp
    --> h✝ : 2 * (4 + b) + τ ∉ S  ⊢ … * (phase (2 * (4 + b) + τ) S * u (insert (2 * (4 + b) + τ) S)) ^ 2 = …
    rw [mul_pow, sq (phase _ _), phase_mul_self, one_mul]
  have e : El (4+m) η VNN hh u u = VNN * dot (2*(4+m)) u u + (∑ τ ∈ range 2, ∑ S ∈ PW' m, hh (lc (4+m) (x1 u τ S) η) (lc (4+m) (x1 u τ S) η)) +
    (∑ σ ∈ range 2, ∑ τ ∈ range 2, ∑ S ∈ PW' m, V2 (pv (4+m) η (x2 u σ τ S)) (pv (4+m) η (x2 u σ τ S))) / 2 := El_eq ..
  rw [e, dot_apply, ← PW']
  --> ⊢ ∑ S ∈ PW' m, loc s u S (wS s S) + EL s * ∑ A ∈ PW' m, u A * u A ≤ VNN * ∑ A ∈ PW' m, u A * u A + ∑ τ ∈ range 2, ∑ S ∈ PW' m, (hh (lc (4 + m) (x1 u τ S) η)) (lc (4 + m) (x1 u τ S) η) + (∑ σ ∈ range 2, ∑ τ ∈ range 2, ∑ S ∈ PW' m, (V2 (pv (4 + m) η (x2 u σ τ S))) (pv (4 + m) η (x2 u σ τ S))) / 2
  simp only [loc, Hf, Rm, sm2, sm4, sum_add_distrib, sum_sub_distrib, ← mul_sum] at h1 h2 h3 h4 ⊢
  --> h4 : ∑ S ∈ PW' m, ∑ a ∈ range m, … * x1 u 0 S (4 + a) ^ 2 + ∑ S ∈ PW' m, ∑ a ∈ range m, (De s (pS S) - ga s (pS S) * oq s 1 a ^ 2) * x1 u 1 S (4 + a) ^ 2 = …
  --> ⊢ (long)
  linarith [h1 0 0, h1 0 1, h1 1 0, h1 1 1, h2 0, h2 1, h3 0, h3 1]
omit E in
lemma lower : AtLeast (molecule 7 (4+s) nuclei) (EL s) := by
  have z := H.1 s hs
  --> z : na s ≤ Mg ∧ 4 ≤ Mg ∧ Mg ≤ nM s ∧ nM s ≤ nn s
  refine atLeast_of hh_form ((et_on H hs).mono z.2.2.2) fun n η hn e o u hu => ?_
  --> n : ℕ;  η : ℕ → TF;  hn : nM s ≤ n;  e : ∀ i < nM s, η i = et s i;  o : ON ip n η;  u : Vec
  --> hu : Sec u (∑ i, (1 - if ↑i < 4 + s then 0 else 1)) (∑ i, if ↑i < 4 + s then 0 else 1)
  --> ⊢ EL s * ((dot (2 * n)) u) u ≤ El n η (nuclearRepulsion nuclei) hh u u
  obtain ⟨m, rfl⟩ := Nat.exists_eq_add_of_le (show 4 ≤ n by omega)
  --> m : ℕ;  hn : nM s ≤ 4 + m;  o : ON ip (4 + m) η
  --> ⊢ EL s * ((dot (2 * (4 + m))) u) u ≤ El (4 + m) η (nuclearRepulsion nuclei) hh u u
  rw [VNN_eq]; refine le_trans (le_add_of_nonneg_left ?_) (loc_le H hs L O ⟨hn, e, o⟩ T)
  --> ⊢ 0 ≤ ∑ S ∈ PW' m, loc s u S (wS s S)
  rw [PW', pow_bits _ 8 (by omega)]
  --> ⊢ 0 ≤ ∑ A ∈ (Ico 8 (2 * (4 + m))).powerset, ∑ I ∈ range (2 ^ 8), loc s u (jn 8 A I) (wS s (jn 8 A I))
  refine sum_nonneg fun A hA => ?_
  --> A : Finset ℕ;  hA : A ∈ (Ico 8 (2 * (4 + m))).powerset
  --> ⊢ 0 ≤ ∑ I ∈ range (2 ^ 8), loc s u (jn 8 A I) (wS s (jn 8 A I))
  have a (p) (h : p ∈ A) := (mem_Ico.1 (mem_powerset.1 hA h)).1
  --> a : ∀ p ∈ A, 8 ≤ p
  simp only [wS_jn a]; refine loc_pos a L (wS_nn _) hs ?_
  --> ⊢ Sec u (4 + s) (3 - s)
  convert hu using 1 <;> clear * - hs <;> interval_cases s <;> decide
end SG
end
end

-- Module Ket
section
noncomputable section
namespace SG
open QM Finset CI set_option maxHeartbeats 100000

def kt (N : ℕ) (a : ℕ → ℕ) : Vec := ket fun i : Fin N => a i
def drp (a : ℕ → ℕ) (i j : ℕ) := a (if j < i then j else j+1)
def kyN (N : ℕ) (a : ℕ → ℕ) := ∑ m ∈ range N, a m * 256^m
def Srt (N M : ℕ) (a : ℕ → ℕ) := ∀ j < N, a j < M ∧ ∀ i < j, a i % 2 * 256 + a i < a j % 2 * 256 + a j
def ElG (M : ℕ) (c : ℝ) (h g) (u v : Vec) := CI.element M (fun _ => 0) c h g u v
section
variable {N M : ℕ} {a b : ℕ → ℕ}
lemma drp_eq (i : Fin (N+1)) (j : Fin N) : a (i.succAbove j) = drp a i j := by
  simp only [drp, Fin.succAbove, Fin.lt_def, Fin.val_castSucc]; /-> ⊢ a ↑(if ↑j < ↑i then j.castSucc else j.succ) = a (if ↑j < ↑i then ↑j else ↑j + 1) -/ split_ifs <;> rfl
lemma Srt.drp (h : Srt (N+1) M a) (i) : Srt N M (drp a i) := fun j hj =>
  have g := h (if j < i then j else j+1) (by split_ifs <;> omega)
  ⟨g.1, fun k hk => g.2 _ (by split_ifs <;> omega)⟩
lemma kyN_inj (ha : ∀ i < N, a i < 256) (hb : ∀ i < N, b i < 256) (h : kyN N a = kyN N b) : ∀ i < N, a i = b i := by
  induction N generalizing a b with
  --> ha : ∀ i < 0, a i < 256;  hb : ∀ i < 0, b i < 256;  h : kyN 0 a = kyN 0 b  ⊢ ∀ i < 0, a i = b i
  | zero => simp
  | succ n ih =>
    --> n : ℕ
    --> ih : ∀ {a b : ℕ → ℕ}, (∀ i < n, a i < 256) → (∀ i < n, b i < 256) → kyN n a = kyN n b → ∀ i < n, a i = b i
    --> ha : ∀ i < n + 1, a i < 256;  hb : ∀ i < n + 1, b i < 256;  h : kyN (n + 1) a = kyN (n + 1) b
    --> ⊢ ∀ i < n + 1, a i = b i
    simp only [kyN, sum_range_succ', pow_succ, ← mul_assoc, ← sum_mul, pow_zero, mul_one] at h
    --> h : (∑ i ∈ range n, a (i + 1) * 256 ^ i) * 256 + a 0 = (∑ i ∈ range n, b (i + 1) * 256 ^ i) * 256 + b 0
    have x := ha 0 (by omega)
    --> x : a 0 < 256
    have y := hb 0 (by omega)
    --> y : b 0 < 256
    rintro (_|i) hi
    --> hi : 0 < n + 1  ⊢ a 0 = b 0
    · omega
    --> i : ℕ;  hi : i + 1 < n + 1  ⊢ a (i + 1) = b (i + 1)
    · exact ih (a := fun i => a (i+1)) (b := fun i => b (i+1)) (fun i h => ha _ (by omega)) (fun i h => hb _ (by omega)) (by simp only [kyN]; omega) i (by omega)
lemma Srt.inj (ha : Srt N M a) (hb : Srt N M b) (m : M ≤ 256) (h : kyN N a = kyN N b) : ∀ i < N, a i = b i :=
  kyN_inj (fun i h => (ha i h).1.trans_le m) (fun i h => (hb i h).1.trans_le m) h
lemma Srt.mono (h : Srt N M a) : StrictMono ((fun p => p % 2 * 256 + p) ∘ fun i : Fin N => a i) := fun i j g => (h j j.2).2 i g
lemma Srt.dot (ha : Srt N M a) (hb : Srt N M b) (m : M ≤ 256) : dot M (kt N a) (kt N b) = if kyN N a = kyN N b then 1 else 0 := by
  obtain ⟨t, t1, t2⟩ := ket_eq ha.mono.injective.of_comp
  --> t : ℝ;  t1 : t * t = 1;  t2 : (ket fun i => a ↑i) = t • basis (image (fun i => a ↑i) univ)
  have s : univ.image (fun i : Fin N => a i) ⊆ range M := by simpa [subset_iff] using fun i : Fin N => (ha i i.2).1
  split_ifs with h
  --> h : kyN N a = kyN N b  ⊢ ((CI.dot M) (kt N a)) (kt N b) = 1
  · have e : kt N b = kt N a := congrArg ket (funext fun i => (ha.inj hb m h i i.2).symm)
    rw [e, kt, t2]; simp only [map_smul, LinearMap.smul_apply, dot_basis s]; /-> ⊢ t • t • basis (image (fun i => a ↑i) univ) (image (fun i => a ↑i) univ) = 1 -/ simp [CI.basis, t1]
  --> h : ¬kyN N a = kyN N b  ⊢ ((CI.dot M) (kt N a)) (kt N b) = 0
  · obtain ⟨r, -, r2⟩ := ket_eq hb.mono.injective.of_comp
    --> r : ℝ;  r2 : (ket fun i => b ↑i) = r • basis (image (fun i => b ↑i) univ)
    rw [kt, kt, t2, r2]; simp only [map_smul, LinearMap.smul_apply, dot_basis s]
    --> ⊢ r • t • basis (image (fun i => b ↑i) univ) (image (fun i => a ↑i) univ) = 0
    rw [CI.basis, Pi.single_eq_of_ne]; /-> ⊢ r • t • 0 = 0 -/ · simp
    --> ⊢ image (fun i => a ↑i) univ ≠ image (fun i => b ↑i) univ
    intro e
    --> e : image (fun i => a ↑i) univ = image (fun i => b ↑i) univ  ⊢ False
    have e' := congrArg (fun A : Finset ℕ => (A : Set ℕ)) e
    --> e' : ↑(image (fun i => a ↑i) univ) = ↑(image (fun i => b ↑i) univ)
    simp only [coe_image, coe_univ, Set.image_univ] at e'
    --> e' : (Set.range fun i => a ↑i) = Set.range fun i => b ↑i
    have f := (ha.mono.range_inj hb.mono).1 (by rw [Set.range_comp, e', ← Set.range_comp])
    --> f : ((fun p => p % 2 * 256 + p) ∘ fun i => a ↑i) = (fun p => p % 2 * 256 + p) ∘ fun i => b ↑i
    refine h (sum_congr rfl fun i hi => ?_)
    --> i : ℕ;  hi : i ∈ range N  ⊢ a i * 256 ^ i = b i * 256 ^ i
    have := congrFun f ⟨i, mem_range.1 hi⟩
    --> this : ((fun p => p % 2 * 256 + p) ∘ fun i => a ↑i) ⟨i, ⋯⟩ = ((fun p => p % 2 * 256 + p) ∘ fun i => b ↑i) ⟨i, ⋯⟩
    simp only [Function.comp] at this; congr 1; /-> this : a i % 2 * 256 + a i = b i % 2 * 256 + b i  ⊢ a i = b i -/ omega
lemma Srt.st1 (ha : Srt (N+1) M a) (L : ℕ → Vec →ₗ[ℝ] ℝ) : ∑ p ∈ range M, L p (ann p (kt (N+1) a)) = ∑ i ∈ range (N+1), (-1)^i * L (a i) (kt N (SG.drp a i)) := by
  simp only [kt, ann_ket, map_sum]; rw [sum_comm, sum_range]; refine sum_congr rfl fun i _ => ?_
  --> i : Fin (N + 1);  x✝ : i ∈ univ
  --> ⊢ ∑ x ∈ range M, (L x) (if x = a ↑i then (-1) ^ ↑i • ket ((fun i => a ↑i) ∘ i.succAbove) else 0) = (-1) ^ ↑i * (L (a ↑i)) (ket fun i_1 => SG.drp a ↑i ↑i_1)
  rw [sum_eq_single_of_mem (a i) (mem_range.2 (ha i i.2).1) fun p _ h => by simp [h]]
  --> ⊢ (L (a ↑i)) (if a ↑i = a ↑i then … else 0) = …
  simp only [if_true, map_smul, Function.comp_def, drp_eq, smul_eq_mul]
lemma Srt.stp (ha : Srt (N+1) M a) (hb : Srt (N+1) M b) (F : ℕ → ℕ → BF Vec) : ∑ p ∈ range M, ∑ q ∈ range M, F p q (ann p (kt (N+1) a)) (ann q (kt (N+1) b)) =
    ∑ i ∈ range (N+1), ∑ j ∈ range (N+1), (-1)^i * (-1)^j * F (a i) (b j) (kt N (SG.drp a i)) (kt N (SG.drp b j)) := by
  rw [sc fun p _ => hb.st1 fun q => F p q _, sum_comm, sum_comm (t := range (N+1))]; refine sc fun j _ => ?_
  --> j : ℕ;  x✝ : j < N + 1
  --> ⊢ ∑ x ∈ range M, (-1) ^ j * ((F x (b j)) ((ann x) (kt (N + 1) a))) (kt N (SG.drp b j)) = ∑ x ∈ range (N + 1), (-1) ^ x * (-1) ^ j * ((F (a x) (b j)) (kt N (SG.drp a x))) (kt N (SG.drp b j))
  have := ha.st1 fun p => (F p (b j)).flip (kt N (SG.drp b j))
  --> this : ∑ p ∈ range M, ((LinearMap.flip (F p (b j))) (kt N (SG.drp b j))) ((ann p) (kt (N + 1) a)) = ∑ i ∈ range (N + 1), (-1) ^ i * ((LinearMap.flip (F (a i) (b j))) (kt N (SG.drp b j))) (kt N (SG.drp a i))
  rw [← mul_sum]; refine (congrArg _ this).trans ?_
  --> ⊢ (-1) ^ j * ∑ i ∈ range (N + 1), (-1) ^ i * ((LinearMap.flip (F (a i) (b j))) (kt N (SG.drp b j))) (kt N (SG.drp a i)) = …
  rw [mul_sum]; /-> ⊢ ∑ i ∈ range (N + 1), (-1) ^ j * ((-1) ^ i * …) = … -/ exact sc fun i _ => by rw [← mul_assoc, mul_comm ((-1:ℝ)^j)]; /-> i : ℕ;  x✝ : i < N + 1  ⊢ (-1) ^ i * (-1) ^ j * … = (-1) ^ i * (-1) ^ j * ((F (a i) (b j)) (kt N (SG.drp a i))) (kt N (SG.drp b j)) -/ rfl
lemma Srt.one (ha : Srt (N+1) M a) (hb : Srt (N+1) M b) (m : M ≤ 256) (h : ℕ → ℕ → ℝ) : ∑ p ∈ range M, ∑ q ∈ range M, h p q * CI.dot M (ann p (kt (N+1) a)) (ann q (kt (N+1) b)) =
    ∑ i ∈ range (N+1), ∑ j ∈ range (N+1), if kyN N (SG.drp a i) = kyN N (SG.drp b j) then (-1)^i * (-1)^j * h (a i) (b j) else 0 := by
  refine (ha.stp hb fun p q => h p q • CI.dot M).trans ?_
  --> ⊢ ∑ i ∈ range (N + 1), ∑ j ∈ range (N + 1), (-1) ^ i * (-1) ^ j * ((h (a i) (b j) • CI.dot M) (kt N (SG.drp a i))) (kt N (SG.drp b j)) = …
  simp only [LinearMap.smul_apply, (ha.drp _).dot (hb.drp _) m, smul_eq_mul, mul_ite, mul_one, mul_zero]
lemma Srt.two (ha : Srt (N+2) M a) (hb : Srt (N+2) M b) (m : M ≤ 256) (g : ℕ → ℕ → ℕ → ℕ → ℝ) :
    ∑ p ∈ range M, ∑ q ∈ range M, ∑ r ∈ range M, ∑ t ∈ range M, g p q r t * CI.dot M (ann r (ann p (kt (N+2) a))) (ann t (ann q (kt (N+2) b))) =
    ∑ i ∈ range (N+2), ∑ k ∈ range (N+1), ∑ j ∈ range (N+2), ∑ l ∈ range (N+1), if kyN N (SG.drp (SG.drp a i) k) = kyN N (SG.drp (SG.drp b j) l) then (-1)^i * (-1)^j * ((-1)^k * (-1)^l * g (a i) (b j) (SG.drp a i k) (SG.drp b j l)) else 0 := by
  have e := ha.stp hb fun p q => ∑ r ∈ range M, ∑ t ∈ range M, g p q r t • (CI.dot M).compl₁₂ (ann r) (ann t)
  --> e : ∑ p ∈ range M, ∑ q ∈ range M, ((∑ r ∈ range M, ∑ t ∈ range M, g p q r t • LinearMap.compl₁₂ (CI.dot M) (ann r) (ann t)) ((ann p) (kt (N + 1 + 1) a))) ((ann q) (kt (N + 1 + 1) b)) = ∑ i ∈ range (N + 1 + 1), ∑ j ∈ range (N + 1 + 1), (-1) ^ i * (-1) ^ j * ((∑ r ∈ range M, ∑ t ∈ range M, g (a i) (b j) r t • LinearMap.compl₁₂ (CI.dot M) (ann r) (ann t)) (kt (N + 1) (SG.drp a i))) (kt (N + 1) (SG.drp b j))
  simp only [LinearMap.sum_apply, LinearMap.smul_apply, LinearMap.compl₁₂_apply, smul_eq_mul] at e
  --> e : ∑ x ∈ range M, ∑ x_1 ∈ range M, ∑ d ∈ range M, ∑ d_1 ∈ range M, g x x_1 d d_1 * ((CI.dot M) ((ann d) ((ann x) (kt (N + 1 + 1) a)))) ((ann d_1) ((ann x_1) (kt (N + 1 + 1) b))) = ∑ x ∈ range (N + 1 + 1), ∑ x_1 ∈ range (N + 1 + 1), (-1) ^ x * (-1) ^ x_1 * ∑ d ∈ range M, ∑ d_1 ∈ range M, g (a x) (b x_1) d d_1 * ((CI.dot M) ((ann d) (kt (N + 1) (SG.drp a x)))) ((ann d_1) (kt (N + 1) (SG.drp b x_1)))
  refine e.trans (sc fun i _ => ?_)
  --> i : ℕ;  x✝ : i < N + 1 + 1
  --> ⊢ ∑ x ∈ range (N + 1 + 1), (-1) ^ i * (-1) ^ x * ∑ d ∈ range M, ∑ d_1 ∈ range M, g (a i) (b x) d d_1 * ((CI.dot M) ((ann d) (kt (N + 1) (SG.drp a i)))) ((ann d_1) (kt (N + 1) (SG.drp b x))) = …
  rw [sum_comm]; simp only [(ha.drp _).one (hb.drp _) m]; simp only [mul_sum, mul_ite, mul_zero]
lemma sum_drp (f : ℕ → ℕ) {i} (h : i < N+1) : ∑ m ∈ range (N+1), f (a m) = f (a i) + ∑ m ∈ range N, f (drp a i m) := by
  rw [sum_range, Fin.sum_univ_succAbove _ ⟨i, h⟩, sum_range]; /-> ⊢ f (a ↑⟨i, h⟩) + ∑ i_1, f (a ↑(⟨i, h⟩.succAbove i_1)) = f (a i) + ∑ i_1, f (drp a i ↑i_1) -/ simp only [drp_eq]
lemma ElG_eq (c h g u v) : ElG M c h g u v = c * dot M u v + ∑ p ∈ range M, ∑ q ∈ range M, h p q * dot M (ann p u) (ann q v) +
    (∑ p ∈ range M, ∑ q ∈ range M, ∑ r ∈ range M, ∑ t ∈ range M, g p q r t * dot M (ann r (ann p u)) (ann t (ann q v))) / 2 := by
  simp only [ElG, CI.element, and_self, if_true]
lemma ElG_sy {c} {h : ℕ → ℕ → ℝ} {g : ℕ → ℕ → ℕ → ℕ → ℝ} (x : ∀ p < M, ∀ q < M, h p q = h q p) (y : ∀ p < M, ∀ q < M, ∀ r < M, ∀ t < M, g p q r t = g q p t r) (u v) : ElG M c h g u v = ElG M c h g v u := by
  rw [ElG_eq, ElG_eq, dot_comm u v]; refine congrArg₂ (fun x y => c * dot M v u + x + y / 2) ?_ ?_ <;> rw [sum_comm] <;> refine sc fun p hp => sc fun q hq => ?_
  --> p : ℕ;  hp : p < M;  q : ℕ;  hq : q < M
  --> ⊢ h q p * ((dot M) ((ann q) u)) ((ann p) v) = h p q * ((dot M) ((ann p) v)) ((ann q) u)
  · rw [x p hp q hq, dot_comm]
  --> p : ℕ;  hp : p < M;  q : ℕ;  hq : q < M
  --> ⊢ ∑ r ∈ range M, ∑ t ∈ range M, g q p r t * ((dot M) ((ann r) ((ann q) u))) ((ann t) ((ann p) v)) = ∑ r ∈ range M, ∑ t ∈ range M, g p q r t * ((dot M) ((ann r) ((ann p) v))) ((ann t) ((ann q) u))
  · rw [sum_comm]; /-> ⊢ ∑ y ∈ range M, ∑ x ∈ range M, g q p x y * ((dot M) ((ann x) ((ann q) u))) ((ann y) ((ann p) v)) = … -/ exact sc fun r hr => sc fun t ht => by rw [y p hp q hq r hr t ht, dot_comm]
def Spl (M : ℕ) : Module.End ℝ Vec := ∑ p ∈ range M, ((p % 2 : ℕ) : ℝ) • (cre (p-1) ∘ₗ ann p)
lemma Spl_ap (u) : Spl M u = ∑ p ∈ range M, ((p % 2 : ℕ) : ℝ) • cre (p-1) (ann p u) := by simp only [Spl, LinearMap.sum_apply, LinearMap.smul_apply, LinearMap.comp_apply]
lemma Spl_sq (u) : dot M (Spl M u) (Spl M u) = ElG M 0 (fun p q => if p - 1 = q - 1 then ((p % 2 : ℕ) : ℝ) * (q % 2 : ℕ) else 0)
    (fun p q r t => if r = q - 1 then if t = p - 1 then -2 * (((p % 2 : ℕ) : ℝ) * (q % 2 : ℕ)) else 0 else 0) u u := by
  rw [ElG_eq, zero_mul, zero_add, sum_div, ← sum_add_distrib, Spl_ap, LinearMap.map_sum₂]; refine sc fun p hp => ?_
  --> p : ℕ;  hp : p < M
  --> ⊢ ((dot M) (↑(p % 2) • (cre (p - 1)) ((ann p) u))) (∑ p ∈ range M, ↑(p % 2) • (cre (p - 1)) ((ann p) u)) = ∑ q ∈ range M, (if p - 1 = q - 1 then ↑(p % 2) * ↑(q % 2) else 0) * ((dot M) ((ann p) u)) ((ann q) u) + (∑ q ∈ range M, ∑ r ∈ range M, ∑ t ∈ range M, (if r = q - 1 then … else 0) * ((dot M) ((ann r) ((ann p) u))) ((ann t) ((ann q) u))) / 2
  rw [sum_div, ← sum_add_distrib, map_sum]; refine sc fun q hq => ?_
  --> q : ℕ;  hq : q < M  ⊢ … (↑(q % 2) • (cre (q - 1)) ((ann q) u)) = … + (∑ r ∈ range M, …) / 2
  have a : p - 1 < M := by omega
  have b : q - 1 < M := by omega
  rw [LinearMap.map_smul₂, map_smul, dot_cre a, ann_cre, map_sub, dot_comm _ (cre _ _), dot_cre b, dot_comm (ann (p-1) _)]
  --> ⊢ ↑(p % 2) • ↑(q % 2) • (((dot M) ((ann p) u)) (if p - 1 = q - 1 then (ann q) u else 0) - ((dot M) ((ann (q - 1)) ((ann p) u))) ((ann (p - 1)) ((ann q) u))) = …
  simp only [ite_mul, zero_mul, sum_ite_irrel, sum_const_zero, sum_ite_eq', mem_range, a, b, if_true, smul_eq_mul]
  --> ⊢ ↑(p % 2) * (↑(q % 2) * …) = (if p - 1 = q - 1 then ↑(p % 2) * ↑(q % 2) * ((dot M) ((ann p) u)) ((ann q) u) else 0) + -2 * (↑(p % 2) * ↑(q % 2)) * ((dot M) ((ann (q - 1)) ((ann p) u))) ((ann (p - 1)) ((ann q) u)) / 2
  split_ifs <;> (try simp only [map_zero]) <;> ring
lemma dot_null {u : Vec} (h : dot M u u ≤ 0) (v) : dot M v u = 0 := by
  rw [dot_apply] at h ⊢
  have := (sum_eq_zero_iff_of_nonneg fun A _ => mul_self_nonneg (u A)).1 (h.antisymm (sum_nonneg fun A _ => mul_self_nonneg _))
  exact sum_eq_zero fun A hA => by rw [mul_self_eq_zero.1 (this A hA), mul_zero]
def PhF (M : ℕ) (f : Fin N → ℕ → ℝ) : Vec →ₗ[ℝ] ℝ := ∑ e ∈ Fintype.piFinset fun _ : Fin N => range M, (∏ i, f i (e i)) • dot M (ket e)
lemma PhF_ket (f) {a : Fin N → ℕ} (h : ∀ i, a i < M) : PhF M f (ket a) = (Matrix.of fun i k => f i (a k)).det := by
  have e : (Matrix.of fun i k => f i (a k)) = fun i => ∑ p ∈ range M, f i p • fun k => if p = a k then (1:ℝ) else 0 := by
    ext i k; /-> i k : Fin N  ⊢ Matrix.of (fun i k => f i (a k)) i k = (∑ p ∈ range M, f i p • fun k => if p = a k then 1 else 0) k -/ simp [h k]
  rw [e]; refine Eq.trans ?_ (Matrix.detRowAlternating.toMultilinearMap.map_sum_finset _ _).symm
  --> ⊢ (PhF M f) (ket a) = ∑ r ∈ Fintype.piFinset fun i => range M, ↑Matrix.detRowAlternating fun i => f i (r i) • fun k => if r i = a k then 1 else 0
  rw [PhF, LinearMap.sum_apply]; refine sum_congr rfl fun e he => ?_
  --> e : Fin N → ℕ;  he : e ∈ Fintype.piFinset fun i => range M
  --> ⊢ ((∏ i, f i (e i)) • (dot M) (ket e)) (ket a) = ↑Matrix.detRowAlternating fun i => f i (e i) • fun k => if e i = a k then 1 else 0
  rw [MultilinearMap.map_smul_univ, LinearMap.smul_apply, dot_ket (by simpa using he)]; /-> ⊢ (∏ i, f i (e i)) • (agree e a).det = (∏ i, f i (e i)) • ↑Matrix.detRowAlternating fun i k => if e i = a k then 1 else 0 -/ rfl
lemma det_der (A B : Fin N → Fin N → ℝ) : ∑ m, (Matrix.of fun i k => if k = m then B i k else A i k).det = ∑ m, (Matrix.of fun i k => if i = m then B i k else A i k).det := by
  simp only [Matrix.det_apply, Matrix.of_apply]; rw [sum_comm, sum_comm (s := (univ : Finset (Fin N)))]
  --> ⊢ (∑ y, ∑ x, Equiv.Perm.sign y • ∏ i, if i = x then B (y i) i else A (y i) i) = ∑ y, ∑ x, Equiv.Perm.sign y • ∏ i, if y i = x then B (y i) i else A (y i) i
  refine sum_congr rfl fun σ _ => Fintype.sum_equiv σ _ _ fun m => by simp
def spF (η : ℕ → Space → ℝ) (σ : Fin N → ℕ) (x : Fin N → Space) (i : Fin N) (p : ℕ) := if p % 2 = σ i then η (p/2) (x i) else 0
lemma PhF_Spl (η) (σ : Fin N → ℕ) (x) {a : Fin N → ℕ} (h : ∀ i, a i < M) : PhF M (spF η σ x) (Spl M (ket a)) = ∑ m, if σ m = 0 then PhF M (spF η (Function.update σ m 1) x) (ket a) else 0 := by
  simp only [Spl_ap, cre_ann_ket, smul_sum]; rw [sum_comm, map_sum]
  --> ⊢ ∑ x_1, (PhF M (spF η σ x)) (∑ x ∈ range M, ↑(x % 2) • if x = a x_1 then ket (Function.update a x_1 (x - 1)) else 0) = …
  refine Eq.trans (sum_congr rfl fun m _ => ?_) ((det_der (fun i k => spF η σ x i (a k)) fun i k => if σ i = 0 ∧ a k % 2 = 1 then η (a k/2) (x i) else 0).trans (sum_congr rfl fun m _ => ?_))
  --> m : Fin N;  x✝ : m ∈ univ
  --> ⊢ (PhF M (spF η σ x)) (∑ x ∈ range M, ↑(x % 2) • if x = a m then ket (Function.update a m (x - 1)) else 0) = (Matrix.of fun i k => if k = m then if σ i = 0 ∧ a k % 2 = 1 then η (a k / 2) (x i) else 0 else spF η σ x i (a k)).det
  · simp only [smul_ite, smul_zero, sum_ite_eq', mem_range, h m, if_true]
    --> ⊢ (PhF M (spF η σ x)) (↑(a m % 2) • ket (Function.update a m (a m - 1))) = …
    rcases Nat.mod_two_eq_zero_or_one (a m) with g | g
    --> g : a m % 2 = 0
    · rw [Matrix.det_eq_zero_of_column_eq_zero m (by simp [g])]; /-> ⊢ (PhF M (spF η σ x)) (↑(a m % 2) • ket (Function.update a m (a m - 1))) = 0 -/ simp [g]
    --> g : a m % 2 = 1
    · rw [g, Nat.cast_one, one_smul, PhF_ket _ fun i => by have := h i; have := h m; rw [Function.update_apply]; /-> i : Fin N;  this✝ : a i < M;  this : a m < M  ⊢ (if i = m then a m - 1 else a i) < M -/ split_ifs <;> omega]
      --> ⊢ (Matrix.of fun i k => spF η σ x i (Function.update a m (a m - 1) k)).det = …
      congr 1; ext i k; /-> i k : Fin N  ⊢ Matrix.of (fun i k => …) i k = Matrix.of (fun i k => …) i k -/ by_cases e : k = m <;> simp [e, spF, g, show (a m - 1) % 2 = 0 by omega, show (a m - 1)/2 = a m/2 by omega, eq_comm (a := 0)]
  --> m : Fin N;  x✝ : m ∈ univ
  --> ⊢ (Matrix.of fun i k => if i = m then if σ i = 0 ∧ a k % 2 = 1 then η (a k / 2) (x i) else 0 else spF η σ x i (a k)).det = …
  · split_ifs with g
    --> g : σ m = 0
    --> ⊢ (Matrix.of fun i k => if i = m then if σ i = 0 ∧ a k % 2 = 1 then η (a k / 2) (x i) else 0 else spF η σ x i (a k)).det = (PhF M (spF η (Function.update σ m 1) x)) (ket a)
    · rw [PhF_ket _ h]; congr 1; ext i k; /-> i k : Fin N  ⊢ Matrix.of (fun i k => …) i k = Matrix.of (fun i k => spF η (Function.update σ m 1) x i (a k)) i k -/ by_cases e : i = m <;> simp [e, spF, g]
    --> g : ¬σ m = 0
    --> ⊢ (Matrix.of fun i k => if i = m then if σ i = 0 ∧ a k % 2 = 1 then η (a k / 2) (x i) else 0 else spF η σ x i (a k)).det = 0
    · exact Matrix.det_eq_zero_of_row_eq_zero m (by simp [g])
lemma spin_ok {up K : ℕ} (η : ℕ → Space → ℝ) (c : ℕ → ℝ) {a : ℕ → Fin N → ℕ} (ha : ∀ k ∈ range K, CI.Lists M up (· % 2) (a k))
    (h : ∀ v, dot M v (Spl M (∑ k ∈ range K, c k • ket (a k))) = 0) : PureSpin up fun x => ∑ k ∈ range K, c k * slater up (fun m => η (a k m / 2)) x := by
  intro j hj x
  --> j : Fin N;  hj : up ≤ ↑j;  x : Fin N → Space
  --> ⊢ (fun x => …) x = ∑ i with ↑i < up, (fun x => ∑ k ∈ range K, c k * slater up (fun m => η (a k m / 2)) x) (x ∘ ⇑(Equiv.swap i j))
  obtain ⟨σ, S⟩ : ∃ σ : Fin N → ℕ, ∀ i, σ i = if i.val < up then 0 else 1 := ⟨_, fun _ => rfl⟩
  have z : PhF M (spF η (Function.update σ j 0) x) (Spl M (∑ k ∈ range K, c k • ket (a k))) / √(Slater.count N up) = 0 := by
    simp only [PhF, LinearMap.sum_apply, LinearMap.smul_apply, h, smul_zero, sum_const_zero, zero_div]
  rw [map_sum, map_sum, sum_div] at z
  --> z : ∑ i ∈ range K, … ((Spl M) (c i • ket (a i))) / √(Slater.count N up) = 0
  beta_reduce; rw [sum_comm, ← sub_eq_zero, ← sum_sub_distrib]; refine Eq.trans (sum_congr rfl fun k hk => ?_) z
  --> k : ℕ;  hk : k ∈ range K
  --> ⊢ … - ∑ x_1 with ↑x_1 < up, c k * slater up (fun m => η (a k m / 2)) (x ∘ ⇑(Equiv.swap x_1 j)) = (PhF M (spF η (Function.update σ j 0) x)) ((Spl M) (c k • ket (a k))) / √(Slater.count N up)
  obtain ⟨l, r⟩ := ha k hk
  --> l : ∀ (i : Fin N), a k i < M;  r : ∀ (i : Fin N), (fun x => x % 2) (a k i) = if ↑i < up then 0 else 1
  have e (x) : slater up (fun m => η (a k m / 2)) x = (Matrix.of fun i m => spF η σ x i (a k m)).det / √(Slater.count N up) := by
    rw [slater]; congr 2; ext i m; have := r m; simp only at this
    --> i m : Fin N;  this : a k m % 2 = if ↑m < up then 0 else 1
    --> ⊢ Matrix.of (fun i k_1 => sameSpin up i k_1 * η (a k k_1 / 2) (x i)) i m = Matrix.of (fun i m => spF η σ x i (a k m)) i m
    by_cases p : i.val < up <;> by_cases q : m.val < up <;> simp [spF, sameSpin, this, S, p, q]
  rw [map_smul, map_smul, PhF_Spl _ _ _ l, ← mul_sum, ← mul_sub, smul_eq_mul, mul_div_assoc]; simp only [e, PhF_ket _ l]
  --> ⊢ c k * ((Matrix.of fun i m => spF η σ x i (a k m)).det / √(Slater.count N up) - ∑ x_1 with ↑x_1 < up, (Matrix.of fun i m => spF η σ (x ∘ ⇑(Equiv.swap x_1 j)) i (a k m)).det / √(Slater.count N up)) = c k * ((∑ x_1, if Function.update σ j 0 x_1 = 0 then (Matrix.of fun i k_1 => spF η (Function.update (Function.update σ j 0) x_1 1) x i (a k k_1)).det else 0) / √(Slater.count N up))
  rw [← sum_div, ← sub_div]; congr 2
  --> ⊢ … - ∑ i with ↑i < up, (Matrix.of fun i_1 m => spF η σ (x ∘ ⇑(Equiv.swap i j)) i_1 (a k m)).det = ∑ x_1, …
  rw [sum_filter, ← Fintype.sum_ite_eq' j fun _ => (Matrix.of fun i m => spF η σ x i (a k m)).det, ← sum_sub_distrib]; refine sum_congr rfl fun i _ => ?_
  --> i : Fin N;  x✝ : i ∈ univ
  --> ⊢ ((if i = j then … else 0) - if ↑i < up then … else 0) = if Function.update σ j 0 i = 0 then (Matrix.of fun i_1 k_1 => spF η (Function.update (Function.update σ j 0) i 1) x i_1 (a k k_1)).det else 0
  have J : σ j = 1 := by rw [S, if_neg (by omega)]
  by_cases p : i = j
  --> p : i = j
  · subst p; rw [if_pos rfl, if_neg (by omega), Function.update_self, if_pos rfl, Function.update_idem, ← J, Function.update_eq_self, sub_zero]
  --> p : ¬i = j
  rw [if_neg p, Function.update_of_ne p, S]
  --> ⊢ (0 - …) = if (if ↑i < up then 0 else 1) = 0 then … else 0
  by_cases q : i.val < up <;> simp only [q, if_true, if_false, one_ne_zero, sub_self]
  --> q : ↑i < up
  --> ⊢ 0 - (Matrix.of fun i_1 m => spF η σ (x ∘ ⇑(Equiv.swap i j)) i_1 (a k m)).det = (Matrix.of fun i_1 k_1 => spF η (Function.update (Function.update σ j 0) i 1) x i_1 (a k k_1)).det
  have d := Matrix.det_permute (Equiv.swap i j) (Matrix.of fun t m => spF η σ (x ∘ Equiv.swap i j) t (a k m))
  --> d : ((Matrix.of fun t m => spF η σ (x ∘ ⇑(Equiv.swap i j)) t (a k m)).submatrix (⇑(Equiv.swap i j)) id).det = ↑↑(Equiv.Perm.sign (Equiv.swap i j)) * (Matrix.of fun t m => spF η σ (x ∘ ⇑(Equiv.swap i j)) t (a k m)).det
  rw [Equiv.Perm.sign_swap p] at d
  --> d : … = ↑↑(-1) * …
  refine Eq.trans (by simp) (d.symm.trans ?_); congr 1; ext t m
  --> t m : Fin N
  --> ⊢ (Matrix.of fun t m => spF η σ (x ∘ ⇑(Equiv.swap i j)) t (a k m)).submatrix (⇑(Equiv.swap i j)) id t m = Matrix.of (fun i_1 k_1 => …) t m
  have : σ (Equiv.swap i j t) = Function.update (Function.update σ j 0) i 1 t := by
    simp only [Function.update_apply, Equiv.swap_apply_def]; split_ifs
    --> h✝ : t = i  ⊢ σ j = 1
    exacts [J, by rw [S, if_pos q], rfl]
  simp only [Matrix.submatrix_apply, Matrix.of_apply, spF, this, Function.comp, Equiv.swap_apply_self, id]
end
end SG
end
end

-- Module Up
def Up.Facts : Prop :=
  (∀ «p» : ℕ, «p» < (128 : ℕ) → (∀ «q» : ℕ, «q» < (128 : ℕ) → ((((Numerics.«qa» (Numerics.«qx» «p» «q»)) = «p») ∧ ((Numerics.«qb» (Numerics.«qx» «p» «q»)) = «q»)) ∨ (((Numerics.«qa» (Numerics.«qx» «p» «q»)) = «q») ∧ ((Numerics.«qb» (Numerics.«qx» «p» «q»)) = «p»))))) ∧
  (∀ … (the rest restates the numerics in Lean)
section
noncomputable section
namespace SG
open QM Finset Numerics CI set_option maxHeartbeats 100000

def qG (s p : ℕ) : TF := (GG (qo s + p)).t
def qE (s i : ℕ) : TF := lc (qp s) (qC s i) (qG s)
def Q4 (c d : TF) : BF TF := V2.compl₁₂ (tens c) (tens d)
lemma Q4_eq (a b c d) : Q4 a b c d = V2 (tens a c) (tens b d) := rfl
lemma Q4_sy (a b c d) : Q4 a b c d = Q4 a b d c := by simp only [Q4_eq, V2, w2_eq, tens_f]; congr 1; ext; /-> x✝ : Space × Space  ⊢ 1 / ‖x✝.1 - x✝.2‖ * (a.f x✝.1 * c.f x✝.2 * (b.f x✝.1 * d.f x✝.2)) = 1 / ‖x✝.1 - x✝.2‖ * (a.f x✝.1 * d.f x✝.2 * (b.f x✝.1 * c.f x✝.2)) -/ ring
lemma Q4_sw (a b c d) : Q4 a b c d = Q4 c d a b := by rw [Q4_eq, Q4_eq, ← sw_tens, V2_sw, sw_tens]
def qEl (s z : ℕ) := ElG (2 * qn s) (cZ s z) (hZ s z) (gZ s z)
lemma gd_eq {P : Prop} [Decidable P] {x : ℝ} (h : ¬ P → x = 0) : (if P then x else 0) = x := by split_ifs with p; exacts [rfl, (h p).symm]
lemma mis_le (s l p) : mis s l p ≤ 1 := by unfold mis; /-> ⊢ (∏ m ∈ range 7, if dA s l m = p then 0 else 1) ≤ 1 -/ exact Finset.prod_le_one (fun _ _ => Nat.zero_le _) fun _ _ => by split_ifs <;> omega
lemma mis_0 {s l m} (h : m < 7) : mis s l (dA s l m) = 0 := by unfold mis; /-> ⊢ (∏ m_1 ∈ range 7, if dA s l m_1 = dA s l m then 0 else 1) = 0 -/ exact Finset.prod_eq_zero (mem_range.2 h) (if_pos rfl)
section
variable {s : ℕ} (U : Up.Facts)
include U
lemma qx_eq {n p q} (h : n ≤ 128) (hp : p < n) (hq : q < n) : qa (qx p q) < n ∧ ∀ a b (f : ℕ → TF), Q4 a b (f (qa (qx p q))) (f (qb (qx p q))) = Q4 a b (f p) (f q) := by
  rcases U.1 p (by omega) q (by omega) with ⟨a, b⟩ | ⟨a, b⟩ <;> rw [a, b]
  --> a : qa (qx p q) = p;  b : qb (qx p q) = q
  --> ⊢ p < n ∧ ∀ (a b : TF) (f : ℕ → TF), ((Q4 a b) (f p)) (f q) = ((Q4 a b) (f p)) (f q)
  exacts [⟨hp, fun _ _ _ => rfl⟩, ⟨hq, fun _ _ _ => Q4_sy ..⟩]
variable (hs : s < 2)
include hs
lemma qE_on : ON ip (qn s) (qE s) := by
  have p := U.2.2.1 s hs
  --> p : ∀ i < qn s, 0 < qL s i i
  refine gs_on ip_sy (χ := fun i => lc (qp s) (qd s i) (qG s)) (L := qL s) (fun i h => (p i h).ne') (fun i hi => ?_) fun i hi j hj => ?_
  --> i : ℕ;  hi : i < qn s  ⊢ lc (qp s) (qd s i) (qG s) = lc (i + 1) (qL s i) (qE s)
  · unfold qE; rw [lc_comp]
    --> ⊢ lc (qp s) (qd s i) (qG s) = lc (qp s) (fun i_1 => ∑ a ∈ range (i + 1), qL s i a * qC s a i_1) (qG s)
    refine lc_cg (fun q hq => ?_) fun _ _ => rfl
    --> q : ℕ;  hq : q < qp s  ⊢ qd s i q = ∑ a ∈ range (i + 1), qL s i a * qC s a q
    rw [sum_range_succ, qC.eq_1 s i, if_pos hi, mul_div_cancel₀ _ (p i hi).ne']; /-> ⊢ qd s i q = ∑ x ∈ range i, qL s i x * qC s x q + (qd s i q - ∑ k ∈ range i, qL s i k * qC s k q) -/ simp
  --> i : ℕ;  hi : i < qn s;  j : ℕ;  hj : j ≤ i
  --> ⊢ (ip (lc (qp s) (qd s i) (qG s))) (lc (qp s) (qd s j) (qG s)) = ∑ k ∈ range (j + 1), qL s i k * qL s j k
  · have l := qL.eq_1 s i j
    --> l : qL s i j = if j < i then (if i < qn s ∧ j ≤ i then ∑ q ∈ range (qp s), qS s i q * qd s j q - ∑ k ∈ range j, qL s i k * if j < i then qL s j k else qL s i k else 1) / qL s j j else √(if i < qn s ∧ j ≤ i then ∑ q ∈ range (qp s), qS s i q * qd s j q - ∑ k ∈ range j, qL s i k * if j < i then qL s j k else qL s i k else 1)
    simp only [hi, hj, and_self, if_true, dite_true, qS] at l
    --> l : qL s i j = if j < i then (∑ q ∈ range (qp s), (∑ p ∈ range (qp s), qd s i p * pw (qo s + p) (qo s + q)) * qd s j q - …) / qL s j j else √(∑ q ∈ range (qp s), (∑ p ∈ range (qp s), qd s i p * pw (qo s + p) (qo s + q)) * qd s j q - …)
    rw [lc2, sum_range_succ _ j]; simp only [qG, ip_G]
    --> ⊢ ∑ x ∈ range (qp s), (∑ x_1 ∈ range (qp s), qd s i x_1 * pw (qo s + x_1) (qo s + x)) * qd s j x = ∑ x ∈ range j, qL s i x * qL s j x + qL s i j * qL s j j
    split_ifs at l with h
    --> h : j < i;  l : qL s i j = (… - ∑ x ∈ range j, qL s i x * qL s j x) / qL s j j
    · rw [l, div_mul_cancel₀ _ (p j (by omega)).ne']; /-> ⊢ … = ∑ x ∈ range j, qL s i x * qL s j x + (∑ q ∈ range (qp s), (∑ p ∈ range (qp s), qd s i p * pw (qo s + p) (qo s + q)) * qd s j q - ∑ x ∈ range j, qL s i x * qL s j x) -/ ring
    --> h : ¬j < i;  l : qL s i j = √(… - ∑ x ∈ range j, qL s i x * qL s i x)
    · obtain rfl : j = i := by omega
      --> ⊢ ∑ x ∈ range (qp s), (∑ x_1 ∈ range (qp s), qd s j x_1 * pw (qo s + x_1) (qo s + x)) * qd s j x = ∑ x ∈ range j, qL s j x * qL s j x + qL s j j * qL s j j
      have q := p j hi
      --> q : 0 < qL s j j
      rw [l] at q ⊢; rw [Real.mul_self_sqrt (Real.sqrt_pos.1 q).le]; /-> q : 0 < √(∑ q ∈ range (qp s), (∑ p ∈ range (qp s), qd s j p * pw (qo s + p) (qo s + q)) * qd s j q - ∑ x ∈ range j, qL s j x * qL s j x)  ⊢ … = ∑ x ∈ range j, qL s j x * qL s j x + (∑ q ∈ range (qp s), (∑ p ∈ range (qp s), qd s j p * pw (qo s + p) (qo s + q)) * qd s j q - ∑ x ∈ range j, qL s j x * qL s j x) -/ ring
lemma qW2_eq {z y} (hz : qa z < qp s) (hy : qa y < qn s) : qW2 s z y = Q4 (qG s (qa z)) (qG s (qb z)) (qE s (qa y)) (qE s (qb y)) := by
  have w {z y} (h : qa z < qp s) (g : y ≤ z) : qW0 s z y = Q4 (qG s (qa z)) (qG s (qb z)) (qG s (qa y)) (qG s (qb y)) := by
    rw [qW0, if_pos ⟨h, g⟩, Q4_eq]; simp only [qG, V2_g]; /-> ⊢ qw s z * qw s y * kV (qs s z + qs s y) ((qc s z 0 - qc s y 0) ^ 2 + (qc s z 1 - qc s y 1) ^ 2 + (qc s z 2 - qc s y 2) ^ 2) = Gs.K kV ((GG (qo s + qa z)).mul (GG (qo s + qb z))) ((GG (qo s + qa y)).mul (GG (qo s + qb y))) -/ rfl
  rw [qW2, if_pos ⟨hz, hy⟩, qE, qE, lc2]; refine sc fun q hq => ?_
  --> q : ℕ;  hq : q < qp s
  --> ⊢ qW1 s z q (qa y) * qC s (qb y) q = (∑ p ∈ range (qp s), qC s (qa y) p * ((Q4 (qG s (qa z)) (qG s (qb z))) (qG s p)) (qG s q)) * qC s (qb y) q
  rw [qW1, if_pos ⟨hz, hq, hy⟩]; congr 1; refine sc fun p hp => congrArg _ ?_
  --> p : ℕ;  hp : p < qp s  ⊢ qV0 s z (qx p q) = ((Q4 (qG s (qa z)) (qG s (qb z))) (qG s p)) (qG s q)
  obtain ⟨a, b⟩ := qx_eq U (U.2.1 s hs).1 hp hq
  --> a : qa (qx p q) < qp s
  --> b : ∀ (a b : TF) (f : ℕ → TF), ((Q4 a b) (f (qa (qx p q)))) (f (qb (qx p q))) = ((Q4 a b) (f p)) (f q)
  rw [← b, qV0]; split_ifs with h
  --> h : qx p q ≤ z
  --> ⊢ qW0 s z (qx p q) = ((Q4 (qG s (qa z)) (qG s (qb z))) (qG s (qa (qx p q)))) (qG s (qb (qx p q)))
  · exact w hz h
  --> h : ¬qx p q ≤ z
  --> ⊢ qW0 s (qx p q) z = ((Q4 (qG s (qa z)) (qG s (qb z))) (qG s (qa (qx p q)))) (qG s (qb (qx p q)))
  · rw [w a (by omega), Q4_sw]
lemma qW5_eq {i j k l} (hi : i < qn s) (hj : j < qn s) (hk : k < qn s) (hl : l < qn s) : qW5 s (qx i j) (qx k l) = Q4 (qE s i) (qE s j) (qE s k) (qE s l) := by
  have w {y z} (h : qa y < qn s) (g : qa z ≤ qa y) : qW4 s y z = Q4 (qE s (qa y)) (qE s (qb y)) (qE s (qa z)) (qE s (qb z)) := by
    rw [qW4, if_pos ⟨h, g⟩]; refine Eq.trans (sc fun q hq => ?_) (lc2 _ _ _ _ _ _ _).symm
    --> q : ℕ;  hq : q < qp s
    --> ⊢ qW3 s y q (qa z) * qC s (qb z) q = (∑ p ∈ range (qp s), qC s (qa z) p * ((Q4 (qE s (qa y)) (qE s (qb y))) (qG s p)) (qG s q)) * qC s (qb z) q
    rw [qW3, if_pos ⟨h, hq, g⟩]; congr 1; refine sc fun p hp => congrArg _ ?_
    --> p : ℕ;  hp : p < qp s  ⊢ qW2 s (qx p q) y = ((Q4 (qE s (qa y)) (qE s (qb y))) (qG s p)) (qG s q)
    obtain ⟨a, b⟩ := qx_eq U (U.2.1 s hs).1 hp hq
    --> a : qa (qx p q) < qp s
    --> b : ∀ (a b : TF) (f : ℕ → TF), ((Q4 a b) (f (qa (qx p q)))) (f (qb (qx p q))) = ((Q4 a b) (f p)) (f q)
    rw [qW2_eq U hs a h, Q4_sw, b]
  obtain ⟨a, b⟩ := qx_eq U (U.2.1 s hs).2 hi hj
  --> a : qa (qx i j) < qn s
  --> b : ∀ (a b : TF) (f : ℕ → TF), ((Q4 a b) (f (qa (qx i j)))) (f (qb (qx i j))) = ((Q4 a b) (f i)) (f j)
  obtain ⟨c, d⟩ := qx_eq U (U.2.1 s hs).2 hk hl
  --> c : qa (qx k l) < qn s
  --> d : ∀ (a b : TF) (f : ℕ → TF), ((Q4 a b) (f (qa (qx k l)))) (f (qb (qx k l))) = ((Q4 a b) (f k)) (f l)
  rw [qW5]; split_ifs with h
  --> h : qa (qx k l) ≤ qa (qx i j)  ⊢ qW4 s (qx i j) (qx k l) = ((Q4 (qE s i) (qE s j)) (qE s k)) (qE s l)
  · rw [w a h, d, Q4_sw, b, Q4_sw]
  --> h : ¬qa (qx k l) ≤ qa (qx i j)
  --> ⊢ qW4 s (qx k l) (qx i j) = ((Q4 (qE s i) (qE s j)) (qE s k)) (qE s l)
  · rw [w c (by omega), b, Q4_sw, d]
lemma qH_eq (u v) : qEl s 0 u v = El (qn s) (qE s) (VNN - EU s) hh u v := by
  have h (i j) : qh s i j = hh (qE s i) (qE s j) := by rw [qE, qE, lc2]; /-> ⊢ qh s i j = ∑ q ∈ range (qp s), (∑ p ∈ range (qp s), qC s i p * (hh (qG s p)) (qG s q)) * qC s j q -/ simp only [qh, qH, hh_eq, qG, kin_G, UU_G]
  rw [qEl, ElG_eq, El, CI.element]; simp only [cZ, hZ, gZ, if_true, h]; congr 2
  exact sc fun p hp => sc fun q hq => sc fun r hr => sc fun t ht => by rw [qW5_eq U hs (by omega) (by omega) (by omega) (by omega), Q4_eq]
lemma qEl_sy (u v) : qEl s 0 u v = qEl s 0 v u := by
  have h (i j) : qh s i j = hh (qE s i) (qE s j) := by rw [qE, qE, lc2]; simp only [qh, qH, hh_eq, qG, kin_G, UU_G]
  refine ElG_sy (fun p _ q _ => ?_) (fun p hp q hq r hr t ht => ?_) u v
  --> p : ℕ;  x✝¹ : p < 2 * qn s;  q : ℕ;  x✝ : q < 2 * qn s  ⊢ hZ s 0 p q = hZ s 0 q p
  · simp only [hZ, if_true, h, hh_eq]; rw [kin_sy, UU_sy]; /-> ⊢ (if p % 2 = q % 2 then (kin (qE s (q / 2))) (qE s (p / 2)) - (UU (qE s (q / 2))) (qE s (p / 2)) else 0) = if q % 2 = p % 2 then (kin (qE s (q / 2))) (qE s (p / 2)) - (UU (qE s (q / 2))) (qE s (p / 2)) else 0 -/ exact if_congr eq_comm rfl rfl
  --> p : ℕ;  hp : p < 2 * qn s;  q : ℕ;  hq : q < 2 * qn s;  r : ℕ;  hr : r < 2 * qn s;  t : ℕ
  --> ht : t < 2 * qn s  ⊢ gZ s 0 p q r t = gZ s 0 q p t r
  · simp only [gZ, if_true]; refine if_congr (by omega) ?_ rfl
    --> ⊢ qW5 s (qx (p / 2) (q / 2)) (qx (r / 2) (t / 2)) = qW5 s (qx (q / 2) (p / 2)) (qx (t / 2) (r / 2))
    repeat rw [qW5_eq U hs (by omega) (by omega) (by omega) (by omega), Q4_eq]
    --> ⊢ (V2 ((tens (qE s (p / 2))) (qE s (r / 2)))) ((tens (qE s (q / 2))) (qE s (t / 2))) = (V2 ((tens (qE s (q / 2))) (qE s (t / 2)))) ((tens (qE s (p / 2))) (qE s (r / 2)))
    exact w2_sy _ _ _ _
lemma dA_srt {k} (h : k < dK s) : Srt 7 (2 * qn s) (dA s k) := fun m hm => have g := U.2.2.2.1 s hs k h m hm; ⟨g.1, g.2.2⟩
lemma elZ_eq {k l} (z) (hk : k < dK s) (hl : l < dK s) : elZ s z k l = dC s k * qEl s z (kt 7 (dA s k)) (kt 7 (dA s l)) := by
  have A := dA_srt U hs hk
  --> A : Srt 7 (2 * qn s) (dA s k)
  have B := dA_srt U hs hl
  --> B : Srt 7 (2 * qn s) (dA s l)
  have m : 2 * qn s ≤ 256 := by have := U.2.1 s hs; /-> this : qp s ≤ 128 ∧ qn s ≤ 128 -/ omega
  obtain ⟨d, D⟩ : ∃ d, ∑ m ∈ range 7, mis s l (dA s k m) = d := ⟨_, rfl⟩
  have k0 (h : ky0 s k = ky0 s l) : d = 0 := by
    rw [← D]; /-> ⊢ ∑ m ∈ range 7, mis s l (dA s k m) = 0 -/ exact sum_eq_zero fun t ht => by rw [A.inj B m h t (mem_range.1 ht), mis_0 (mem_range.1 ht)]
  have k1 {i j} (hi : i < 7) (h : ky1 s k i = ky1 s l j) : d = mis s l (dA s k i) := by
    rw [← D, sum_drp _ hi, sum_eq_zero, add_zero]; intro t ht; rw [mem_range] at ht
    --> t : ℕ;  ht : t < 6  ⊢ mis s l (drp (dA s k) i t) = 0
    rw [(A.drp i).inj (B.drp j) m h t ht]; /-> ⊢ mis s l (drp (dA s l) j t) = 0 -/ exact mis_0 (by split_ifs <;> omega)
  have k2 {i a j b} (hi : i < 7) (ha : a < 6) (h : ky2 s k i a = ky2 s l j b) : d = mis s l (dA s k i) + mis s l (dA s k (sA i a)) := by
    rw [← D, sum_drp _ hi, sum_drp _ ha, sum_eq_zero]; /-> ⊢ mis s l (dA s k i) + (mis s l (drp (dA s k) i a) + 0) = mis s l (dA s k i) + mis s l (dA s k (sA i a)) -/ · rfl
    --> ⊢ ∀ x ∈ range 5, mis s l (drp (drp (dA s k) i) a x) = 0
    intro t ht; rw [mem_range] at ht
    --> t : ℕ;  ht : t < 5  ⊢ mis s l (drp (drp (dA s k) i) a t) = 0
    rw [((A.drp i).drp a).inj ((B.drp j).drp b) m h t ht]; /-> ⊢ mis s l (drp (drp (dA s l) j) b t) = 0 -/ exact mis_0 (by split_ifs <;> omega)
  have x := mis_le s l
  --> x : ∀ (p : ℕ), mis s l p ≤ 1
  simp only [elZ, D]; rw [gd_eq, qEl, ElG_eq, A.dot B m, A.one B m, A.two B m]
  · refine congrArg _ (congrArg₂ (· + ·) (congrArg₂ (· + ·) ?_ ?_) (congrArg (· / 2) ?_))
    --> ⊢ (if ky0 s k = ky0 s l then cZ s z else 0) = cZ s z * if kyN 7 (dA s k) = kyN 7 (dA s l) then 1 else 0
    · rw [mul_ite, mul_one, mul_zero]; /-> ⊢ (if ky0 s k = ky0 s l then cZ s z else 0) = if kyN 7 (dA s k) = kyN 7 (dA s l) then cZ s z else 0 -/ rfl
    --> ⊢ el1 s z k l d = ∑ i ∈ range (6 + 1), ∑ j ∈ range (6 + 1), if kyN 6 (drp (dA s k) i) = kyN 6 (drp (dA s l) j) then (-1) ^ i * (-1) ^ j * hZ s z (dA s k i) (dA s l j) else 0
    · exact sc fun i hi => gd_eq fun h => sz fun j _ => if_neg fun g => h (k1 hi g).le
    --> ⊢ el2 s z k l d = ∑ i ∈ range (5 + 2), ∑ k_1 ∈ range (5 + 1), ∑ j ∈ range (5 + 2), ∑ l_1 ∈ range (5 + 1), if kyN 5 (drp (drp (dA s k) i) k_1) = kyN 5 (drp (drp (dA s l) j) l_1) then (-1) ^ i * (-1) ^ j * ((-1) ^ k_1 * (-1) ^ l_1 * gZ s z (dA s k i) (dA s l j) (drp (dA s k) i k_1) (drp (dA s l) j l_1)) else 0
    · refine sc fun i hi => (gd_eq fun h => sz fun a _ => if_neg ?_).trans (sc fun a ha => gd_eq fun h => sz fun j _ => sz fun b _ => if_neg fun g => h (k2 hi ha g).le)
      --> i : ℕ;  hi : i < 7;  h : ¬d ≤ mis s l (dA s k i) + 1;  a : ℕ;  x✝ : a < 6
      --> ⊢ ¬d ≤ mis s l (dA s k i) + mis s l (dA s k (sA i a))
      have := x (dA s k (sA i a)); /-> this : mis s l (dA s k (sA i a)) ≤ 1 -/ omega
  --> ⊢ ¬d ≤ 2 → dC s k * ((if ky0 s k = ky0 s l then cZ s z else 0) + el1 s z k l d + el2 s z k l d / 2) = 0
  · intro h
    --> h : ¬d ≤ 2
    rw [if_neg fun g => h (by have := k0 g; omega), el1, el2, sz fun i _ => if_neg (by have := x (dA s k i); omega), sz fun i _ => if_neg (by have := x (dA s k i); omega)]; /-> ⊢ dC s k * (0 + 0 + 0 / 2) = 0 -/ simp
lemma upper : ∃ ψ, Admits ((molecule 7 (4+s) nuclei).restrict fun ψ => PureSpin (4+s) ψ).Allowed ψ ∧ 0 < ∫ x, ψ x^2 ∧ (molecule 7 (4+s) nuclei).energy ψ < EU s * ∫ x, ψ x^2 := by
  have L (k) (h : k ∈ range (dK s)) : CI.Lists (2 * qn s) (4+s) (· % 2) fun m : Fin 7 => dA s k m :=
    have g := U.2.2.2.1 s hs k (mem_range.1 h); ⟨fun m => (g m m.2).1, fun m => (g m m.2).2.1⟩
  obtain ⟨n, e⟩ := list_el (qE_on U hs) hh_form _ (dC s) _ L rfl (u := ∑ k ∈ range (dK s), dC s k • kt 7 (dA s k)) rfl
  --> n : ∫ (x : Config 7), (∑ i ∈ range (dK s), dC s i * slater (4 + s) (fun k => (qE s (dA s i ↑k / 2)).f) x) * ∑ i ∈ range (dK s), dC s i * slater (4 + s) (fun k => (qE s (dA s i ↑k / 2)).f) x = ((dot (2 * qn s)) (∑ k ∈ range (dK s), dC s k • kt 7 (dA s k))) (∑ k ∈ range (dK s), dC s k • kt 7 (dA s k))
  --> e : (form (molecule 7 (4 + s) nuclei) (fun x => ∑ i ∈ range (dK s), dC s i * slater (4 + s) (fun k => (qE s (dA s i ↑k / 2)).f) x) fun x => ∑ i ∈ range (dK s), dC s i * slater (4 + s) (fun k => (qE s (dA s i ↑k / 2)).f) x) = El (qn s) (qE s) (nuclearRepulsion nuclei) hh (∑ k ∈ range (dK s), dC s k • kt 7 (dA s k)) (∑ k ∈ range (dK s), dC s k • kt 7 (dA s k))
  obtain ⟨o, b⟩ := U.2.2.2.2.2.1 s hs
  --> o : dO s 0 = 0
  --> b : ∀ b < dB s, dO s b ≤ dO s (b + 1) ∧ ∑ k ∈ range (dO s (b + 1) - dO s b), ∑ l ∈ range (dO s (b + 1) - dO s b), elZ s 1 (dO s b + k) (dO s b + l) * dC s (dO s b + l) ≤ 0
  have sp (v) : ∀ t ≤ dB s, dO s t ≤ dK s → dot (2 * qn s) v (Spl (2 * qn s) (∑ k ∈ range (dO s t), dC s k • kt 7 (dA s k))) = 0 := by
    intro t; induction t with
    --> ⊢ 0 ≤ dB s → dO s 0 ≤ dK s → ((dot (2 * qn s)) v) ((Spl (2 * qn s)) (∑ k ∈ range (dO s 0), dC s k • kt 7 (dA s k))) = 0
    | zero => simp [o]
    | succ t ih =>
      --> t : ℕ
      --> ih : t ≤ dB s → dO s t ≤ dK s → ((dot (2 * qn s)) v) ((Spl (2 * qn s)) (∑ k ∈ range (dO s t), dC s k • kt 7 (dA s k))) = 0
      --> ⊢ t + 1 ≤ dB s → dO s (t + 1) ≤ dK s → ((dot (2 * qn s)) v) ((Spl (2 * qn s)) (∑ k ∈ range (dO s (t + 1)), dC s k • kt 7 (dA s k))) = 0
      intro h g
      --> h : t + 1 ≤ dB s;  g : dO s (t + 1) ≤ dK s
      obtain ⟨l, z⟩ := b t h
      --> l : dO s t ≤ dO s (t + 1)
      --> z : ∑ k ∈ range (dO s (t + 1) - dO s t), ∑ l ∈ range (dO s (t + 1) - dO s t), elZ s 1 (dO s t + k) (dO s t + l) * dC s (dO s t + l) ≤ 0
      rw [← Nat.add_sub_cancel' l, sum_range_add, map_add, map_add, ih (by omega) (by omega), zero_add]
      --> ⊢ ((dot (2 * qn s)) v) ((Spl (2 * qn s)) (∑ x ∈ range (dO s (t + 1) - dO s t), dC s (dO s t + x) • kt 7 (dA s (dO s t + x)))) = 0
      refine dot_null (le_of_eq_of_le ?_ z) v
      --> ⊢ ((dot (2 * qn s)) …) ((Spl (2 * qn s)) (∑ x ∈ range (dO s (t + 1) - dO s t), dC s (dO s t + x) • kt 7 (dA s (dO s t + x)))) = ∑ k ∈ range (dO s (t + 1) - dO s t), ∑ l ∈ range (dO s (t + 1) - dO s t), elZ s 1 (dO s t + k) (dO s t + l) * dC s (dO s t + l)
      rw [Spl_sq, ElG, element_sum]; /-> ⊢ ∑ i ∈ range (dO s (t + 1) - dO s t), ∑ j ∈ range (dO s (t + 1) - dO s t), dC s (dO s t + i) * element (2 * qn s) (fun x => 0) 0 (fun p q => if p - 1 = q - 1 then ↑(p % 2) * ↑(q % 2) else 0) (fun p q r t => if r = q - 1 then if t = p - 1 then -2 * (↑(p % 2) * ↑(q % 2)) else 0 else 0) (kt 7 (dA s (dO s t + i))) (kt 7 (dA s (dO s t + j))) * dC s (dO s t + j) = … -/ exact sc fun k hk => sc fun l hl => by rw [elZ_eq U hs 1 (by omega) (by omega)]; /-> k : ℕ;  hk : k < dO s (t + 1) - dO s t;  l : ℕ;  hl : l < dO s (t + 1) - dO s t  ⊢ dC s (dO s t + k) * element (2 * qn s) (fun x => 0) 0 … … (kt 7 (dA s (dO s t + k))) (kt 7 (dA s (dO s t + l))) * dC s (dO s t + l) = dC s (dO s t + k) * qEl s 1 (kt 7 (dA s (dO s t + k))) (kt 7 (dA s (dO s t + l))) * dC s (dO s t + l) -/ rfl
  have en : ∀ t ≤ dK s, ∑ l ∈ range t, rowZ s l = ∑ k ∈ range t, ∑ l ∈ range t, dC s k * qEl s 0 (kt 7 (dA s k)) (kt 7 (dA s l)) * dC s l := by
    intro t; induction t with
    --> ⊢ 0 ≤ dK s → ∑ l ∈ range 0, rowZ s l = ∑ k ∈ range 0, ∑ l ∈ range 0, …
    | zero => simp
    | succ t ih =>
      --> t : ℕ
      --> ih : t ≤ dK s → ∑ l ∈ range t, rowZ s l = ∑ k ∈ range t, ∑ l ∈ range t, dC s k * qEl s 0 (kt 7 (dA s k)) (kt 7 (dA s l)) * dC s l
      --> ⊢ t + 1 ≤ dK s → ∑ l ∈ range (t + 1), rowZ s l = ∑ k ∈ range (t + 1), ∑ l ∈ range (t + 1), …
      intro h
      --> h : t + 1 ≤ dK s
      rw [sum_range_succ, ih (by omega), rowZ, if_pos (show t < dK s from h), elZ_eq U hs 0 h h, sc (f := fun k => elZ s 0 k t) fun k hk => elZ_eq U hs 0 (by omega) h]
      --> ⊢ ∑ k ∈ range t, ∑ l ∈ range t, … + (2 * ∑ i ∈ range t, dC s i * qEl s 0 (kt 7 (dA s i)) (kt 7 (dA s t)) + dC s t * qEl s 0 (kt 7 (dA s t)) (kt 7 (dA s t))) * dC s t = ∑ k ∈ range (t + 1), ∑ l ∈ range (t + 1), dC s k * qEl s 0 (kt 7 (dA s k)) (kt 7 (dA s l)) * dC s l
      simp only [sum_range_succ, sum_add_distrib]
      --> ⊢ … = ∑ k ∈ range t, ∑ l ∈ range t, … + ∑ l ∈ range t, dC s t * qEl s 0 (kt 7 (dA s t)) (kt 7 (dA s l)) * dC s l + (∑ x ∈ range t, dC s x * qEl s 0 (kt 7 (dA s x)) (kt 7 (dA s t)) * dC s t + dC s t * qEl s 0 (kt 7 (dA s t)) (kt 7 (dA s t)) * dC s t)
      rw [sc (f := fun l => dC s t * _ * dC s l) (g := fun k => dC s k * qEl s 0 (kt 7 (dA s k)) (kt 7 (dA s t)) * dC s t) fun l _ => by rw [qEl_sy U hs]; ring, ← sum_mul]; /-> ⊢ … = … + (∑ i ∈ range t, dC s i * qEl s 0 (kt 7 (dA s i)) (kt 7 (dA s t))) * dC s t + ((∑ i ∈ range t, dC s i * qEl s 0 (kt 7 (dA s i)) (kt 7 (dA s t))) * dC s t + …) -/ ring
  have lt := U.2.2.2.2.1 s hs
  --> lt : ∑ l ∈ range (dK s), rowZ s l < 0
  rw [en _ le_rfl] at lt
  --> lt : ∑ k ∈ range (dK s), ∑ l ∈ range (dK s), dC s k * qEl s 0 (kt 7 (dA s k)) (kt 7 (dA s l)) * dC s l < 0
  replace lt : qEl s 0 _ _ < 0 := (element_sum _ _ _ _ _).trans_lt lt
  --> lt : qEl s 0 (∑ i ∈ range (dK s), dC s i • kt 7 (dA s i)) (∑ j ∈ range (dK s), dC s j • kt 7 (dA s j)) < 0
  have z := sp
  --> z : ∀ (v : Vec), ∀ t ≤ dB s, dO s t ≤ dK s → ((dot (2 * qn s)) v) ((Spl (2 * qn s)) (∑ k ∈ range (dO s t), dC s k • kt 7 (dA s k))) = 0
  generalize hu : ∑ k ∈ range (dK s), dC s k • kt 7 (dA s k) = u at n e lt
  --> u : Vec;  hu : ∑ k ∈ range (dK s), dC s k • kt 7 (dA s k) = u;  n : … = ((dot (2 * qn s)) u) u
  --> e : … = El (qn s) (qE s) (nuclearRepulsion nuclei) hh u u;  lt : qEl s 0 u u < 0
  refine ⟨_, ((smoothable_pauli _).and (smoothable_spin _)).admits (Trial.sum _ fun k _ => (trial_slater fun m => (qE s (dA s k m / 2)).tr).const_mul (dC s k))
    ⟨?_, spin_ok (fun i => (qE s i).f) (dC s) L fun v => sp v _ le_rfl le_rfl⟩, ?_, ?_⟩
  --> ⊢ Pauli (4 + s) fun x => ∑ i ∈ range (dK s), dC s i * slater (4 + s) (fun m => (qE s (dA s i ↑m / 2)).f) x
  · intro i j h g x; /-> i j : Fin 7;  h : i ≠ j;  g : ↑i < 4 + s ↔ ↑j < 4 + s;  x : Fin 7 → Space  ⊢ (fun x => …) (x ∘ ⇑(Equiv.swap i j)) = -(fun x => ∑ i ∈ range (dK s), dC s i * slater (4 + s) (fun m => (qE s (dA s i ↑m / 2)).f) x) x -/ simp only [pauli_slater _ i j h g x, mul_neg, sum_neg_distrib]
  --> ⊢ 0 < ∫ (x : Config 7), (∑ i ∈ range (dK s), dC s i * slater (4 + s) (fun m => (qE s (dA s i ↑m / 2)).f) x) ^ 2
  · simp only [sq]; rw [n]; by_contra! h
    --> h : ((dot (2 * qn s)) u) u ≤ 0  ⊢ False
    have y (v) : dot (2 * qn s) u v = 0 := by rw [dot_comm, dot_null h]
    have y1 {p} (hp : p < 2 * qn s) (v) : dot (2 * qn s) (ann p u) v = 0 := by rw [dot_comm, ← dot_cre hp, dot_null h]
    rw [qEl, ElG_eq, y, sz fun p hp => sz fun q _ => by rw [y1 hp, mul_zero], sz fun p hp => sz fun q _ => sz fun r hr => sz fun t _ => by rw [dot_comm, ← dot_cre hr, dot_comm, y1 hp, mul_zero]] at lt
    --> lt : cZ s 0 * 0 + 0 + 0 / 2 < 0
    simp at lt
  --> ⊢ ((molecule 7 (4 + s) nuclei).energy fun x => ∑ i ∈ range (dK s), dC s i * slater (4 + s) (fun m => (qE s (dA s i ↑m / 2)).f) x) < EU s * ∫ (x : Config 7), (∑ i ∈ range (dK s), dC s i * slater (4 + s) (fun m => (qE s (dA s i ↑m / 2)).f) x) ^ 2
  · have E (S : Particles 7) (ψ) : S.energy ψ = form S ψ ψ := by simp only [Particles.energy, form, kinetic, sq] <;> rfl
    simp only [sq]; rw [n, E, e, VNN_eq]; rw [qH_eq U hs] at lt
    --> lt : El (qn s) (qE s) (VNN - EU s) hh u u < 0
    --> ⊢ El (qn s) (qE s) VNN hh u u < EU s * ((dot (2 * qn s)) u) u
    simp only [El, CI.element] at lt ⊢; linarith
end
end SG
end
end

-- Module Main
def Main.Facts : Prop :=
  ((0.43903291 : ℝ) ≤ ((Numerics.«EL» (1 : ℕ)) - (Numerics.«EU» (0 : ℕ)))) ∧
  (((Numerics.«EU» (1 : ℕ)) - (Numerics.«EL» (0 : ℕ))) ≤ (0.84830543 : ℝ)) ∧
  True
theorem Facts.Bas (h : _root_.Facts) : Bas.Facts :=
  ⟨h.1, h.2.1, trivial⟩
theorem Facts.One (h : _root_.Facts) : One.Facts := …  -- left out, as it's much like another proof
theorem Facts.Two (h : _root_.Facts) : Two.Facts :=
  ⟨h.2.2.2.2.2.2.2.2.2.2.1, h.2.2.2.2.2.2.2.2.2.2.2.1, h.2.2.2.2.2.2.2.2.2.2.2.2.1, trivial⟩
theorem Facts.Low (h : _root_.Facts) : Low.Facts :=
  ⟨h.2.2.2.2.2.2.2.2.2.2.2.2.2.1, h.2.2.2.2.2.2.2.2.2.2.2.2.2.2.1, h.2.2.2.2.2.2.2.2.2.2.2.2.2.2.2.1, h.2.2.2.2.2.2.2.2.2.2.2.2.2.2.2.2.1, trivial⟩
theorem Facts.Up (h : _root_.Facts) : Up.Facts := …  -- left out, as it's much like another proof
theorem Facts.Main (h : _root_.Facts) : Main.Facts := …  -- left out, as it's much like another proof
section
open QM Numerics SG in
lemma SG.both (F : Facts) {s : ℕ} (hs : s < 2) : EL s ≤ ((molecule 7 (4+s) nuclei).restrict fun ψ => PureSpin (4+s) ψ).groundEnergy ∧
    ((molecule 7 (4+s) nuclei).restrict fun ψ => PureSpin (4+s) ψ).groundEnergy < EU s := by
  obtain ⟨ψ, a, b, c⟩ := SG.upper F.Up hs
  --> ψ : Config 7 → ℝ
  --> a : Admits ((molecule 7 (4 + s) nuclei).restrict fun ψ => PureSpin (4 + s) ψ).Allowed ψ
  --> b : 0 < ∫ (x : Config 7), ψ x ^ 2
  --> c : (molecule 7 (4 + s) nuclei).energy ψ < EU s * ∫ (x : Config 7), ψ x ^ 2
  have R := (regular_molecule 7 (4+s) nuclei).restrict a b fun t f g _ _ p q j hj x => by
    --> t : ℝ;  f g : Config 7 → ℝ;  x✝¹ : Test f;  x✝ : Test g;  p : PureSpin (4 + s) f
    --> q : PureSpin (4 + s) g;  j : Fin 7;  hj : 4 + s ≤ ↑j;  x : Fin 7 → Space
    --> ⊢ (fun x => t * f x + g x) x = ∑ i with ↑i < 4 + s, (fun x => t * f x + g x) (x ∘ ⇑(Equiv.swap i j))
    beta_reduce; /-> ⊢ t * f x + g x = ∑ i with ↑i < 4 + s, (t * f (x ∘ ⇑(Equiv.swap i j)) + g (x ∘ ⇑(Equiv.swap i j))) -/ rw [Finset.sum_add_distrib, ← Finset.mul_sum, ← p j hj, ← q j hj]
  --> R : Regular ((molecule 7 (4 + s) nuclei).restrict fun ψ => PureSpin (4 + s) ψ)
  exact ⟨R.le_groundEnergy_iff.2 fun φ t p => SG.lower F.Bas hs F.Low F.One F.Two φ t p.1, R.groundEnergy_lt a c⟩

theorem main : Facts → Claim (0.43903291) ∧ ¬Claim (0.84830543) := by
  intro F
  --> F : Facts
  have a : _ ≤ reference.groundEnergy ∧ reference.groundEnergy < _ := SG.both F (s := 0) (by norm_num)
  --> a : Numerics.EL 0 ≤ reference.groundEnergy ∧ reference.groundEnergy < Numerics.EU 0
  have b : _ ≤ states.groundEnergy ∧ states.groundEnergy < _ := SG.both F (s := 1) (by norm_num)
  --> b : Numerics.EL 1 ≤ states.groundEnergy ∧ states.groundEnergy < Numerics.EU 1
  obtain ⟨l, u, -⟩ := F.Main
  --> l : 0.43903291 ≤ Numerics.EL 1 - Numerics.EU 0;  u : Numerics.EU 1 - Numerics.EL 0 ≤ 0.84830543
  unfold Claim quantity
  --> ⊢ 0.43903291 ≤ states.groundEnergy - reference.groundEnergy ∧ ¬0.84830543 ≤ states.groundEnergy - reference.groundEnergy
  constructor
  --> ⊢ 0.43903291 ≤ states.groundEnergy - reference.groundEnergy
  · linarith [a.2, b.1]
  --> ⊢ ¬0.84830543 ≤ states.groundEnergy - reference.groundEnergy
  · intro h; /-> h : 0.84830543 ≤ states.groundEnergy - reference.groundEnergy  ⊢ False -/ linarith [a.1, b.2]
end
```
